# The two-dimensional Wigner crystal: a lower bound proved in Lean

## Problem

I want rigorous lower and upper bounds on the ground-state energy of the two-dimensional electron gas at a density low enough that it forms a Wigner crystal, in hartree per electron. There is one electron for each 60° rhombus of side 76.18 bohr, so the Wigner–Seitz radius is 40 bohr. You may not assume that the electrons form a lattice. The electrons are nonrelativistic, have spin 1/2 and repel as 1/r, and a rigid, uniform positive background makes the system neutral. The energy includes the background's own. The n² electrons move in a plane, and the background covers n × n cells of it, in the limit of large n.

## Result

The exact value is at least -0.02475121.

## The claim in Lean 4

```lean
import Mathlib

open MeasureTheory

abbrev Space := EuclideanSpace ℝ (Fin 2)

/-- `ψ` is a normalised state of `N` electrons, of which the first `up` have spin up. -/
def IsState (N up : ℕ) (ψ : (Fin N → Space) → ℝ) : Prop :=
  ContDiff ℝ (⊤ : ℕ∞) ψ ∧ HasCompactSupport ψ ∧
    (∀ i j : Fin N, i ≠ j → (i.val < up ↔ j.val < up) → ∀ x, ψ (x ∘ Equiv.swap i j) = -ψ x) ∧
    ∫ x, ψ x ^ 2 = 1

noncomputable def kinetic {N : ℕ} (ψ : (Fin N → Space) → ℝ) : ℝ :=
  1 / 2 * ∫ x, ∑ i, ∑ k, fderiv ℝ ψ x (Pi.single i (EuclideanSpace.single k 1)) ^ 2

/-- The mean energy of `ψ`, if particles at `x` have the potential energy `V x`. -/
noncomputable def energy {N : ℕ} (V ψ : (Fin N → Space) → ℝ) : ℝ :=
  kinetic ψ + ∫ x, V x * ψ x ^ 2

/-- The edges of a cell, which has one electron and a unit of uniform positive charge. -/
noncomputable def edge : Fin 2 → Space :=
  ![!₂[76.18, 0], !₂[38.09, 38.09 * √3]]

/-- The electric potential at `r` of the positive charge in `n` cells along each edge. -/
noncomputable def background (n : ℕ) (r : Space) : ℝ :=
  ∫ t in Set.Icc (0 : Fin 2 → ℝ) (fun _ => n), 1 / ‖r - ∑ k, t k • edge k‖

/-- The Coulomb energy of electrons at `x` and of that positive charge. -/
noncomputable def coulomb {N : ℕ} (n : ℕ) (x : Fin N → Space) : ℝ :=
  (∑ i, ∑ j ∈ Finset.Iio i, 1 / ‖x i - x j‖) - (∑ i, background n (x i)) +
    (∫ t in Set.Icc (0 : Fin 2 → ℝ) (fun _ => n), background n (∑ k, t k • edge k)) / 2

/-- At every large enough size, every state's energy per electron is at least `bound`. -/
def Claim (bound : ℝ) : Prop :=
  ∀ᶠ n : ℕ in Filter.atTop, ∀ ψ, IsState (n ^ 2) (n ^ 2 / 2) ψ →
    n ^ 2 * bound ≤ energy (coulomb n) ψ
```

## Numerical facts

These assertions were checked in ball arithmetic. The proof assumes them, as the proposition `Facts` about exact real numbers, with their definitions in the namespace `Numerics`. A body of `...` stands for an array in the certificate.

```python
# Python never runs this file: see the checker's manual. A body of `...` is an array in data.npz, and a difference of two Nats stops at 0.
# The assertions are all that the proof knows about the data. Its theorem `main` names them after their parts, and numbers them from 1.
# The bounds are at the end. Here are the parts, each with the main section of Solution.lean that explains it. That file also has a glossary.
#
#   pair_curves     Pairs.CurveFacts
#   pair_terms      Pairs.TermFacts
#   pair_margins    Pairs.MarginFacts
#   pair_codes      Pairs.CodeFacts
#   pair_blocks     Pairs.BlockFacts
#   pair_gas        Pairs.Bound

# ===== pair_curves =====

# A curve is a function of the distance r between two particles, and a polynomial in c = 1 / sqrt(1 + r²).
# The global ones come first. Each is c^(low - 1) times a polynomial in c², which we get from its symbol.
# If low = dims + 2, then that symbol times exp(-k) is its Fourier transform, up to a constant.

def space_dimension() -> Nat: ...
def global_curves() -> Nat: ...
def longest_curve() -> Nat: ...
def curve_low(f: Nat) -> Nat: ...
def curve_degree(f: Nat) -> Nat: ...
def symbol_part(f: Nat, i: Nat, k: Nat) -> Real: ...

dims = max(2, space_dimension())

def cosine_at(r: Real) -> Real:
    return 1 / sqrt(1 + r**2)

def has_symbol(f: Nat) -> Nat:
    return 1 if f < global_curves() and curve_low(f) == dims + 2 else 0

@table(global_curves(), longest_curve())
def curve_symbol(f: Nat, i: Nat) -> Real:
    return sum(symbol_part(f, i, k) for k in range(3))

def symbol_at(f: Nat, k: Real) -> Real:
    return sum(curve_symbol(f, i) * k**i for i in range(curve_degree(f) + 1))

# The curve with the symbol k^n.
@table(2 * longest_curve(), 2 * longest_curve())
def poisson_coefficient(n: Nat, j: Nat) -> Real:
    return (1 if j == 0 else 0) if n == 0 else (
        (real(n) - 2 - 2 * j) * poisson_coefficient(n - 1, j) + (0 if j == 0 else (real(dims + 2 * j) - 1) * poisson_coefficient(n - 1, j - 1)))

@table(global_curves(), longest_curve())
def curve_coefficient(f: Nat, j: Nat) -> Real:
    return sum(curve_symbol(f, i) * poisson_coefficient(i, j) for i in range(curve_degree(f) + 1))

# (d/dr)^n (d / r dr)^m of a global curve.
def curve_jet(f: Nat, n: Nat, m: Nat, r: Real, c: Real) -> Real:
    return sum(curve_coefficient(f, j) * prod(1 - real(curve_low(f) + 2 * j + 2 * i) for i in range(m)) * c**(curve_low(f) + 2 * j + 2 * m - 1)
               for j in range(curve_degree(f) + 1)) if n == 0 else (
        r * curve_jet(f, n - 1, m + 1, r, c) + (0 if n == 1 else (n - 1) * curve_jet(f, n - 2, m + 1, r, c)))

def pairing_count(n: Nat) -> Nat:
    return 1 if n == 0 else (n - 1) * pairing_count(n - 2)

# ---- Combs ----
# Each comb covers all c with zones, which are intervals that overlap slightly. In each zone, it turns the values of a trigonometric polynomial
# at its nodes into as many control points.

def wave_scale() -> Real: ...  # For a symbol, the wave number is this multiple of r.
def comb_count() -> Nat: ...
def comb_degree(q: Nat) -> Nat: ...
def comb_nodes(q: Nat) -> Nat: ...
def comb_zones(q: Nat) -> Nat: ...
def zone_knot(q: Nat, z: Nat) -> Real: ...
def zone_tilt(q: Nat, z: Nat) -> Real: ...
def zone_overlap() -> Real: ...
def longest_comb() -> Nat: ...
def most_zones() -> Nat: ...

@table(comb_count(), longest_comb())
def comb_damping(q: Nat, k: Nat) -> Real:
    n = 2 * comb_nodes(q) - 2 * comb_degree(q)
    return sum(sin((real(i) + 1) * pi / (real(n) + 1)) * sin((real(i) + k + 1) * pi / (real(n) + 1)) for i in range(n - k))

@table(comb_count(), 2 * longest_comb())
def comb_filter(q: Nat, x: Nat) -> Real:
    return sum((real(1) if k == 0 else 2) / comb_damping(q, k) * cos(k * (x * pi / comb_nodes(q))) for k in range(2 * comb_degree(q) + 1))

@table(comb_count(), longest_comb(), longest_comb())
def comb_weight(q: Nat, j: Nat, i: Nat) -> Real:
    return comb_filter(q, i - j + (j - i)) + comb_filter(q, i + j + 1)

def half_tangent(c: Real) -> Real:
    return sqrt((1 - c) / (1 + c))

def tilted_mean(q: Nat, z: Nat, i: Nat, a: Real, b: Real) -> Real:
    x = cos((2 * real(i) + 1) * pi / (2 * real(comb_nodes(q))))
    return a * (1 + x) + b * zone_tilt(q, z) * (1 - x)

@table(comb_count(), most_zones(), longest_comb())
def comb_node(q: Nat, z: Nat, i: Nat) -> Real:
    return tilted_mean(q, z, i, half_tangent(zone_knot(q, z)), half_tangent(zone_knot(q, z + 1) + zone_overlap())) / tilted_mean(q, z, i, 1, 1)

def comb_radius(q: Nat, z: Nat, i: Nat) -> Real:
    return 2 * comb_node(q, z, i) / (1 - comb_node(q, z, i)**2)

@table(comb_count(), most_zones(), longest_comb())
def comb_denominator(q: Nat, z: Nat, i: Nat) -> Real:
    return tilted_mean(q, z, i, 1, 1)**(2 * comb_degree(q)) * (1 + comb_node(q, z, i)**2)**comb_degree(q)

assert 0 < wave_scale()
assert 0 < zone_overlap()
assert all(zone_knot(q, 0) == 0 and zone_knot(q, comb_zones(q)) == 1 and 2 * comb_degree(q) < comb_nodes(q) for q in range(comb_count()))
assert all(0 <= zone_knot(q, z) and zone_knot(q, z) <= zone_knot(q, z + 1) and 0 < zone_tilt(q, z) and all(0 < 1 - comb_node(q, z, i)**2 for i in range(comb_nodes(q)))
           for q in range(comb_count()) for z in range(comb_zones(q)))

# ---- Local curves ----
# They have another polynomial in each zone of the first comb, and their derivatives must cancel.

def local_degree() -> Nat: ...
def local_coefficient(f: Nat, z: Nat, j: Nat) -> Real: ...

def local_curve(f: Nat, z: Nat, c: Real) -> Real:
    x = 2 / (zone_knot(0, z + 1) - zone_knot(0, z)) * (c - zone_knot(0, z)) - 1
    return c**(dims + 1) * sum(local_coefficient(f - global_curves(), z, j) * x**j for j in range(local_degree() + 1))


# ===== pair_terms =====

# needs: pair_curves
# A rule turns one diagram into a few terms, whose means have a known sum.
#
# The kind of a factor is 0 for log ψ, and 1 for a kernel that is still free. For the curve f, it is 2f + 2 for the sum over all pairs,
# and 2f + 3 for the curve itself. The family of a term says how it is summed:
#   1 to 3: over so many distinct particles;      4: over all pairs, equal or not;
#   5: in the form of the pressure;               6 + j: in the form of the room that jump j leaves.

def potential_curve() -> Nat: ...
def wide_curve() -> Nat: ...
def zero_curve() -> Nat: ...
def jump_count() -> Nat: ...
def jump_gain(j: Nat) -> Nat: ...
def jump_price(j: Nat) -> Real: ...
def chemical_potential() -> Real: ...
def wide_mean() -> Real: ...
def wide_spare() -> Real: ...
def wall_slope() -> Real: ...
def wall_order() -> Nat: ...

def diagram_count() -> Nat: ...
def diagram_rule(r: Nat) -> Nat: ...
def diagram_labels(r: Nat) -> Nat: ...
def diagram_size(r: Nat) -> Nat: ...
def diagram_kind(r: Nat, f: Nat) -> Nat: ...
def diagram_edges(r: Nat) -> Nat: ...  # They are numbered from 1. Only the first two rules have an edge 0, which leads to the next factor.
def diagram_end(r: Nat, i: Nat, k: Nat) -> Nat: ...  # A factor, a label, a factor and a label.
def diagram_split(r: Nat) -> Nat: ...  # So many factors make up the first of two features.
def diagram_flip(r: Nat) -> Nat: ...
def diagram_curve(r: Nat) -> Nat: ...
def diagram_jump(r: Nat) -> Nat: ...
def diagram_order(r: Nat) -> Nat: ...
def diagram_majorant(r: Nat) -> Nat: ...

# ---- The terms of each rule ----

# Each line below stands for so many copies of the diagram. They get new factors of one kind, and new edges that we call links.
def term_field(k: Nat, family: Nat, copies: Nat, factors: Nat, kind: Nat, links: Nat) -> Nat:
    return family if k == 0 else copies if k == 1 else factors if k == 2 else kind if k == 3 else links

@table(diagram_count(), 5, 5)
def term_line(r: Nat, t: Nat, k: Nat) -> Nat:
    rule = diagram_rule(r)
    n = diagram_labels(r)
    return (
        # 0. Integration by parts.
        (term_field(k, n, 1, 1, 0, 0) if t == 0 else
         term_field(k, n, diagram_size(r), 0, 0, 1)) if rule == 0 else
        # 1. Riccati's equation.
        (term_field(k, n, 1, 1, 2 * potential_curve() + 2, 0) if t == 0 else
         term_field(k, max(n, t), diagram_size(r), 1, 0, 1)) if rule == 1 else
        # 2. The definition of a sum over all pairs.
        (term_field(k, 1, 1, 1, 2 * diagram_curve(r) + 2, 0) if t == 0 else
         term_field(k, 2, 1, 1, 2 * diagram_curve(r) + 3, 0) if t == 1 else
         term_field(k, 1, 1, 1, 2 * zero_curve() + 2, 0)) if rule == 2 else
        # 3. A wave.
        term_field(k, 4 if t == 0 else t, 1, 1, 1, 0) if rule == 3 else
        # 4. Crowding.
        (term_field(k, 6 + diagram_jump(r), 1, 0, 0, 0) if t == 0 else
         term_field(k, t, diagram_split(r) * (diagram_size(r) - diagram_split(r)), 0, 0, 1) if t < 3 else
         term_field(k, 1, 1, 0, 0, 0) if t == 3 else
         term_field(k, 2, 1, 1, 2 * jump_gain(diagram_jump(r)) + 3, 0)) if rule == 4 else
        # 5. The pressure.
        (term_field(k, 5, 1, 0, 0, 0) if t == 0 else
         term_field(k, 4, 1, 1, 1, 0) if t == 1 else
         term_field(k, 1, 1, 0, 0, 0)) if rule == 5 else
        # 6. Schwarz's inequality.
        (term_field(k, 1, 1, 2, 2 * diagram_curve(r) + 2, diagram_order(r)) if t == 0 else
         term_field(k, 2, 1, 2, 2 * diagram_majorant(r) + 3, t - 1) if t < 3 else
         term_field(k, 1, 1, 0, 0, 0)) if rule == 6 else
        # 7. The energy.
        (term_field(k, 1, 1, 2, 0, 1) if t == 0 else
         term_field(k, 2, 1, 1, 2 * potential_curve() + 3, 0) if t == 1 else
         term_field(k, 1, 1, 0, 0, 0)))

def term_lines(r: Nat) -> Nat:
    rule = diagram_rule(r)
    return 2 if rule == 0 else diagram_labels(r) + 2 if rule == 1 else 5 if rule == 4 else 4 if rule == 6 else 3

def term_factor(r: Nat, t: Nat) -> Real:
    rule = diagram_rule(r)
    price = jump_price(diagram_jump(r))
    return (
        (real(2) if t == 0 else 1) if rule < 2 else
        (1 if t == 0 else -1) if rule < 4 else
        (1 if t == 0 else -1 if t < 3 else -2 * price if t == 3 else 2) if rule == 4 else
        (1 if t == 0 else -1 if t == 1 else wide_mean() * (0**diagram_split(r) + 0**(diagram_size(r) - diagram_split(r))) - wide_spare()) if rule == 5 else
        (255 / 256 if t == 0 else -price if t == 1 else -1 if t == 2 else -255 * dims**diagram_order(r) * wall_slope()**2) if rule == 6 else
        (1 if t < 2 else -2 * chemical_potential()))

# The link of copy u. In an integration by parts, it replaces edge 0.
def term_link(r: Nat, t: Nat, u: Nat, k: Nat) -> Nat:
    rule = diagram_rule(r)
    rest = diagram_size(r) - diagram_split(r)
    return (
        (u if k == 0 else diagram_end(r, 0, k)) if rule == 0 else
        (u if k == 0 else diagram_size(r) if k == 2 else t - 1) if rule == 1 else
        (u // rest if k == 0 else diagram_split(r) + u % rest if k == 2 else t - 1) if rule == 4 else
        (1 if k == 2 else 0))

def term_first(r: Nat, t: Nat) -> Nat:
    return 0 if diagram_rule(r) == 1 or diagram_rule(r) == 0 and t == 0 else 1

def term_edges(r: Nat, t: Nat) -> Nat:
    return term_line(r, t, 4) + (diagram_edges(r) + 1 - term_first(r, t))

def term_end(r: Nat, t: Nat, u: Nat, i: Nat, k: Nat) -> Nat:
    return term_link(r, t, u, k) if i < term_line(r, t, 4) else diagram_end(r, term_first(r, t) + (i - term_line(r, t, 4)), k)

def term_size(r: Nat, t: Nat) -> Nat:
    return diagram_size(r) + term_line(r, t, 2)

def term_kind(r: Nat, t: Nat, f: Nat) -> Nat:
    return diagram_kind(r, f) if f < diagram_size(r) else term_line(r, t, 3)

def other_label(label: Nat) -> Nat:
    return 1 if label == 0 else 0 if label == 1 else label

# The last term of a wave moves its second feature to particle 1. After that, a flip exchanges the particles.
def term_label(r: Nat, t: Nat, f: Nat, label: Nat) -> Nat:
    moved = other_label(label) if (diagram_rule(r) == 3 and t == 2) and diagram_split(r) <= f and f < diagram_size(r) else label
    return other_label(moved) if diagram_flip(r) == 1 and 2 <= term_line(r, t, 0) and term_line(r, t, 0) < 4 else moved

# ---- When a rule applies ----

def kind_curve(kernel: Nat, half: Nat) -> Nat:
    return kernel if half == 0 else half - 1

def is_bounded(f: Nat) -> Nat:
    return 1 if global_curves() <= f or 0 < curve_low(f) else 0

def is_touched(r: Nat, f: Nat) -> Nat:
    return sum(1 if diagram_end(r, term_first(r, 0) + i, 2 * e) == f else 0 for i in range(diagram_edges(r) + 1 - term_first(r, 0)) for e in range(2))

def rule_applies(kernel: Nat, r: Nat) -> Nat:
    rule = diagram_rule(r)
    n = diagram_labels(r)
    return 1 if (
        all(diagram_end(r, i, 2 * e + 1) < n for i in range(diagram_edges(r) + 1) for e in range(2))
        and all(is_touched(r, f) != 0 if diagram_kind(r, f) % 2 == 0 else 2 <= n and (is_touched(r, f) != 0 or is_bounded(kind_curve(kernel, diagram_kind(r, f) // 2)) == 1)
                for f in range(diagram_size(r)))
        and (rule == 2 or rule == 3 or all(diagram_end(r, 1 + i, 2 * e) < diagram_size(r) for i in range(diagram_edges(r)) for e in range(2)))
        and diagram_split(r) <= diagram_size(r)
        and (n + rule < 4 and diagram_end(r, 0, 0) == diagram_size(r) and diagram_end(r, 0, 1) == 0 and diagram_end(r, 0, 2) < diagram_size(r) if rule < 2 else n == 1)
        and (rule != 2 or is_touched(r, diagram_size(r)) != 0 and is_bounded(diagram_curve(r)) == 1)
        and (rule != 5 or kernel == wide_curve())
        and (rule < 6 or diagram_size(r) == 0 and diagram_edges(r) == 0)
        and rule < 8) else 0


# ===== pair_margins =====

# needs: pair_terms
# The rules need a few inequalities between curves. We divide each by its decay, and test it with a comb.

def screen_curve() -> Nat: ...
def jump_density(j: Nat) -> Nat: ...
def margin_comb(kind: Nat) -> Nat: ...
def margin_degree() -> Nat: ...

# The integral of c^(d+1) over d dimensions.
def hemisphere(d: Nat) -> Real:
    return 1 if d == 0 else pi if d == 1 else 2 * pi / (d - 1) * hemisphere(d - 2)

def curve_mass(f: Nat) -> Real:
    return hemisphere(dims) * curve_symbol(f, 0)

def raised_jet(f: Nat, n: Nat, r: Real) -> Real:
    return curve_jet(f, n, 0, r, cosine_at(r)) / cosine_at(r)**(dims + 1)

# ---- Jumps ----
# The interaction after a jump is a curve of half the distance. Its c² is 4c² / (1 + 3c²), so we compare squares.

@table(jump_count(), 2 * longest_curve())
def smear_coefficient(j: Nat, k: Nat) -> Real:
    return sum(hemisphere(dims) * curve_symbol(jump_density(j), m) * curve_symbol(potential_curve(), n) / real(2)**(dims + m + n) * poisson_coefficient(m + n, k)
               for m in range(curve_degree(jump_density(j)) + 1) for n in range(curve_degree(potential_curve()) + 1))

def jump_rest(j: Nat, r: Real) -> Real:
    return raised_jet(potential_curve(), 0, r) - raised_jet(jump_gain(j), 0, r)

def jump_margin(j: Nat, r: Real) -> Real:
    above = 4 * cosine_at(r)**2
    below = 1 + 3 * cosine_at(r)**2
    n = 2 * longest_curve()
    return below**(dims + 1) * (below**n * jump_rest(j, r))**2 - real(4)**(dims + 1) * sum(smear_coefficient(j, k) * (above**k * below**(n - k)) for k in range(n))**2

# ---- Schwarz's inequality ----
# For the rule x, the digits of s are the axes of a derivative.

def digit_count(n: Nat, s: Nat, a: Nat) -> Nat:
    return 0 if n == 0 else digit_count(n - 1, s // dims, a) + (1 if a == s % dims else 0)

def digit_ways(x: Nat, s: Nat) -> Nat:
    return prod(1 if a == 0 else pairing_count(digit_count(diagram_order(x), s, a)) for a in range(dims))

def digits_along(x: Nat, s: Nat) -> Nat:
    return digit_count(diagram_order(x), s, 0)

def digits_across(x: Nat, s: Nat) -> Nat:
    return sum(0 if a == 0 else digit_count(diagram_order(x), s, a) // 2 for a in range(dims))

def schwarz_margin(x: Nat, r: Real) -> Real:
    c = cosine_at(r)
    return raised_jet(diagram_majorant(x), 0, r)**2 * raised_jet(jump_gain(diagram_jump(x)), 0, r) - sum(
        0 if digit_ways(x, s) == 0 else (digit_ways(x, s) * curve_jet(diagram_curve(x), digits_along(x, s), digits_across(x, s), r, c))**2 / c**(3 * (dims + 1))
        for s in range(dims**diagram_order(x)))

def decays_well(x: Nat, s: Nat) -> Nat:
    low = curve_low(diagram_curve(x)) + 2 * digits_across(x, s) + digits_along(x, s) - 1
    return 1 if 3 * (dims + 1) <= 2 * low and 2 * (low + 2 * curve_degree(diagram_curve(x)) + digits_along(x, s)) <= margin_degree() else 0

# ---- The tests ----

def margin_at(kind: Nat, x: Nat, r: Real) -> Real:
    return (cosine_at(r)**curve_degree(x) * symbol_at(x, wave_scale() * r) if kind == 0 else
            raised_jet(x, 0, r) if kind == 1 else
            raised_jet(potential_curve(), 0, r) + r * raised_jet(potential_curve(), 1, r) + raised_jet(x, 0, r) if kind == 2 else
            jump_rest(x, r) if kind == 3 else jump_margin(x, r) if kind == 4 else schwarz_margin(x, r))

def has_margin(kind: Nat, x: Nat) -> Nat:
    q = margin_comb(kind)
    @table(comb_zones(q), comb_nodes(q))
    def sample(z: Nat, i: Nat) -> Real:
        return comb_denominator(q, z, i) * margin_at(kind, x, comb_radius(q, z, i))
    return 1 if q < comb_count() and comb_degree(q) == margin_degree() and all(
        0 <= sum(comb_weight(q, j, i) * sample(z, i) for i in range(comb_nodes(q))) for z in range(comb_zones(q)) for j in range(comb_nodes(q))) else 0

assert 12 * longest_curve() + 2 * dims + 2 <= margin_degree()
assert all(curve_degree(f) < longest_curve() for f in range(global_curves()))
assert has_symbol(potential_curve()) == 1
assert has_symbol(screen_curve()) == 1 and has_margin(0, screen_curve()) == 1 and has_margin(2, screen_curve()) == 1
assert has_symbol(wide_curve()) == 1 and has_margin(0, wide_curve()) == 1 and 0 < curve_mass(wide_curve())
assert all((has_symbol(jump_density(j)) == 1 and has_margin(1, jump_density(j)) == 1) and (has_symbol(jump_gain(j)) == 1 and has_margin(1, jump_gain(j)) == 1)
           and has_margin(3, j) == 1 and has_margin(4, j) == 1 and (0 < curve_mass(jump_density(j)) and curve_mass(jump_density(j)) <= 1)
           and (1 - curve_mass(jump_density(j))) * chemical_potential() < jump_price(j) for j in range(jump_count()))
assert all(diagram_rule(x) != 6 or diagram_jump(x) < jump_count() and (1 <= diagram_order(x) and diagram_order(x) <= wall_order())
           and diagram_curve(x) < global_curves() and is_bounded(diagram_curve(x)) == 1 and has_symbol(diagram_majorant(x)) == 1
           and all(digit_ways(x, s) == 0 or decays_well(x, s) == 1 for s in range(dims**diagram_order(x))) and has_margin(5, x) == 1 for x in range(diagram_count()))


# ===== pair_codes =====

# needs: pair_terms
# ---- Codes ----
# A hash table numbers some quadruples. Each jet gets a prime, so that a product of jets has the product of those primes as its code.
# The number 0 stands for a failure, and spreads to all that is made from it.

def hash_size() -> Nat: ...
def hash_slot(h: Nat) -> Nat: ...
def quadruple(n: Nat, k: Nat) -> Nat: ...
def largest_prime() -> Nat: ...

def hash_probe(head: Nat, x: Nat, y: Nat, z: Nat, tries: Nat) -> Nat:
    n = hash_slot((7919 * head + 31 * x + 577 * y + 997 * z + tries**2) % hash_size())
    return 0 if tries == 0 else (
        n if quadruple(n, 0) == head and quadruple(n, 1) == x and quadruple(n, 2) == y and quadruple(n, 3) == z else hash_probe(head, x, y, z, tries - 1))

def number_for(head: Nat, x: Nat, y: Nat, z: Nat) -> Nat:
    return 0 if x == 0 or y == 0 or z == 0 else hash_probe(head, x, y, z, 200)

@table(largest_prime() + 1)
def if_prime(n: Nat) -> Nat:
    return n if 2 <= n and sum(1 if n % k == 0 and k != 1 else 0 for k in range(n)) == 0 else 0

def prime_for(head: Nat, x: Nat, y: Nat) -> Nat:
    return if_prime(number_for(head, x, y, 1))

# ---- The factors of a term ----
# Here r is a rule, t one of its lines, u a copy, f a factor, i an edge, and e one of its ends.

def end_factor(r: Nat, t: Nat, u: Nat, i: Nat, e: Nat) -> Nat:
    return term_end(r, t, u, i, 2 * e)

def end_label(r: Nat, t: Nat, u: Nat, i: Nat, e: Nat) -> Nat:
    return term_label(r, t, end_factor(r, t, u, i, e), term_end(r, t, u, i, 2 * e + 1))

def label_count(r: Nat, t: Nat, u: Nat, f: Nat, label: Nat) -> Nat:
    return sum((1 if end_label(r, t, u, i, e) == label else 0) if end_factor(r, t, u, i, e) == f else 0 for i in range(term_edges(r, t)) for e in range(2))

# A factor has the role 0 if it depends only on the distance. Otherwise it belongs to the feature 1 or 2.
def factor_role(r: Nat, t: Nat, u: Nat, f: Nat) -> Nat:
    family = term_line(r, t, 0)
    kind = term_kind(r, t, f)
    return (1 if f < diagram_split(r) else 2 if f < diagram_size(r) else 0) if 4 <= family else (
        0 if kind % 2 == 1 or 2 <= kind and 2 <= family and is_bounded(kind // 2 - 1) == 1 and label_count(r, t, u, f, 0) != 0 and label_count(r, t, u, f, 1) != 0 else 1)

def label_sense(label: Nat) -> Real:
    return 1 if label == 0 else -1 if label == 1 else 0

# In a wave, we give each feature a factor of i for each of its derivatives. That leaves a sign.
def term_sign(r: Nat, t: Nat, u: Nat) -> Real:
    turns = term_edges(r, t) + sum(1 if end_factor(r, t, u, i, e) == f else 0 for f in range(diagram_split(r)) for i in range(term_edges(r, t)) for e in range(2))
    return ((-1)**turns if term_line(r, t, 0) == 4 else 1) * prod(
        prod(label_sense(end_label(r, t, u, i, e)) if end_factor(r, t, u, i, e) == f else 1 for i in range(term_edges(r, t)) for e in range(2))
        if factor_role(r, t, u, f) == 0 else 1 for f in range(term_size(r, t)))

assert all(all(end_factor(r, t, u, i, e) < term_size(r, t) for i in range(term_edges(r, t)) for e in range(2))
           and all(factor_role(r, t, u, f) == 0 or term_kind(r, t, f) % 2 == 0 for f in range(term_size(r, t)))
           and (term_line(r, t, 0) != 4 or term_line(r, t, 2) == 1 and term_line(r, t, 3) == 1)
           and (term_line(r, t, 0) <= 4 or term_line(r, t, 2) == 0 and term_line(r, t, 0) < 6 + jump_count())
           for r in range(diagram_count()) for t in range(term_lines(r)) for u in range(term_line(r, t, 1)))

# ---- Its component s ----

def edge_axis(s: Nat, i: Nat) -> Nat:
    return s // dims**i % dims

def axis_count(r: Nat, t: Nat, u: Nat, s: Nat, f: Nat, a: Nat) -> Nat:
    return sum((1 if edge_axis(s, i) == a else 0) if end_factor(r, t, u, i, e) == f else 0 for i in range(term_edges(r, t)) for e in range(2))

def pairs_across(r: Nat, t: Nat, u: Nat, s: Nat, f: Nat) -> Nat:
    return sum(0 if a == 0 else axis_count(r, t, u, s, f, a) // 2 for a in range(dims))

def component_ways(r: Nat, t: Nat, u: Nat, s: Nat) -> Nat:
    return prod(prod(1 if a == 0 else pairing_count(axis_count(r, t, u, s, f, a)) for a in range(dims)) * (0**pairs_across(r, t, u, s, f) if term_line(r, t, 0) == 4 else 1)
                if factor_role(r, t, u, f) == 0 else 1 for f in range(term_size(r, t)))

def radial_code(r: Nat, t: Nat, u: Nat, s: Nat) -> Nat:
    return prod(prime_for(term_kind(r, t, f) // 2, axis_count(r, t, u, s, f, 0) + 1, pairs_across(r, t, u, s, f) + 1)
                if factor_role(r, t, u, f) == 0 else 1 for f in range(term_size(r, t)))

def arms_code(r: Nat, t: Nat, u: Nat, s: Nat, f: Nat) -> Nat:
    return prod(prime_for(end_label(r, t, u, i, e), edge_axis(s, i) + 1, 1) if end_factor(r, t, u, i, e) == f else 1 for i in range(term_edges(r, t)) for e in range(2))

def feature_code(r: Nat, t: Nat, u: Nat, s: Nat, role: Nat) -> Nat:
    return prod(prime_for(term_kind(r, t, f), arms_code(r, t, u, s, f), 1) if factor_role(r, t, u, f) == role else 1 for f in range(term_size(r, t)))

# The key of a monomial is the number for its family and its three codes.
def component_key(r: Nat, t: Nat, u: Nat, s: Nat) -> Nat:
    return number_for(term_line(r, t, 0), radial_code(r, t, u, s), feature_code(r, t, u, s, 1), feature_code(r, t, u, s, 2))

# ---- Each rule, as a list of monomials ----

def listed_start(r: Nat) -> Nat: ...
def listed_key(n: Nat) -> Nat: ...
def listed_factor(n: Nat) -> Real: ...

def listed_count(r: Nat) -> Nat:
    return listed_start(r + 1) - listed_start(r)

def times_listed(r: Nat, key: Nat) -> Nat:
    start = listed_start(r)
    return sum(1 if listed_key(start + j) == key else 0 for j in range(listed_count(r)))

def listed_coefficient(r: Nat, key: Nat) -> Real:
    start = listed_start(r)
    return 0 if times_listed(r, key) == 0 else sum(listed_factor(start + j) if listed_key(start + j) == key else 0 for j in range(listed_count(r)))

def is_listed(r: Nat) -> Nat:
    copies = max(1, term_line(r, 1, 1))
    components = dims**max(term_edges(r, 0), max(term_edges(r, 1), term_edges(r, 2)))
    @table(term_lines(r), copies)
    def weight(t: Nat, u: Nat) -> Real:
        return term_factor(r, t) * term_sign(r, t, u) if u < term_line(r, t, 1) else 0
    @table(term_lines(r), copies, components)
    def ways(t: Nat, u: Nat, s: Nat) -> Nat:
        return component_ways(r, t, u, s) if s < dims**term_edges(r, t) and weight(t, u) != 0 else 0
    @table(term_lines(r), copies, components)
    def key(t: Nat, u: Nat, s: Nat) -> Nat:
        return 0 if ways(t, u, s) == 0 else component_key(r, t, u, s)
    def coefficient(k: Nat) -> Real:
        return sum(weight(t, u) * sum(ways(t, u, s) if key(t, u, s) == k else 0 for s in range(dims**term_edges(r, t)))
                   for t in range(term_lines(r)) for u in range(term_line(r, t, 1)))
    return 1 if (all(ways(t, u, s) == 0 or key(t, u, s) != 0 and times_listed(r, key(t, u, s)) != 0
                     for t in range(term_lines(r)) for u in range(term_line(r, t, 1)) for s in range(dims**term_edges(r, t)))
                 and all(coefficient(listed_key(listed_start(r) + j)) == listed_coefficient(r, listed_key(listed_start(r) + j)) for j in range(listed_count(r)))) else 0

assert all(is_listed(r) == 1 for r in range(diagram_count()))


# ===== pair_blocks =====

# needs: pair_codes
# ---- Items ----
# An item is a product of jets of curves. Each comb divides its items by a power of c, so that they have limits at infinity.
# The items of a wave grow like polynomials, so we make them fade.

def comb_raise(q: Nat) -> Nat: ...
def comb_fade(q: Nat) -> Nat: ...
def item_count() -> Nat: ...
def item_nodes() -> Nat: ...
def item_zones() -> Nat: ...
def item_family(i: Nat) -> Nat: ...
def item_comb(i: Nat) -> Nat: ...
def item_kernel(i: Nat) -> Nat: ...
def item_size(i: Nat) -> Nat: ...
def item_jet(i: Nat, j: Nat, k: Nat) -> Nat: ...  # Half its kind, n and m.

def item_curve(i: Nat, j: Nat) -> Nat:
    return kind_curve(item_kernel(i), item_jet(i, j, 0))

def item_code(i: Nat) -> Nat:
    return prod(prime_for(item_jet(i, j, 0), item_jet(i, j, 1) + 1, item_jet(i, j, 2) + 1) for j in range(item_size(i)))

def jet_value(i: Nat, j: Nat, z: Nat, r: Real, c: Real) -> Real:
    f = item_curve(i, j)
    n = item_jet(i, j, 1)
    return (local_curve(f, z, c) if global_curves() <= f else
            curve_jet(f, n, item_jet(i, j, 2), 0, 1) if item_family(i) < 2 else
            symbol_at(f, wave_scale() * r) * (wave_scale() * r)**n if item_family(i) == 4 else
            curve_jet(f, n, item_jet(i, j, 2), r, c))

# That is c^(top - span) times a trigonometric polynomial of the degree span.
def jet_span(i: Nat, j: Nat) -> Nat:
    f = item_curve(i, j)
    return local_degree() if global_curves() <= f else 0 if item_family(i) < 2 else (1 if item_family(i) == 4 else 2) * curve_degree(f) + item_jet(i, j, 1)

def jet_top(i: Nat, j: Nat) -> Nat:
    f = item_curve(i, j)
    return (jet_span(i, j) + dims + 1 if global_curves() <= f else 0 if item_family(i) < 2 or item_family(i) == 4 else
            jet_span(i, j) + (curve_low(f) + 2 * item_jet(i, j, 2) + item_jet(i, j, 1) - 1))

def item_top(i: Nat) -> Nat:
    return comb_fade(item_comb(i)) + sum(jet_top(i, j) for j in range(item_size(i)))

assert all(comb_raise(item_comb(i)) + sum(jet_span(i, j) for j in range(item_size(i))) <= item_top(i) and item_top(i) <= comb_raise(item_comb(i)) + comb_degree(item_comb(i))
           for i in range(item_count()))
assert all(item_curve(i, j) < global_curves() or j == 0 and item_jet(i, j, 1) == 0 and item_jet(i, j, 2) == 0 and item_family(i) // 2 == 1 and item_comb(i) == 0
           for i in range(item_count()) for j in range(item_size(i)))

def item_value(i: Nat, z: Nat, r: Real) -> Real:
    c = cosine_at(r)
    return c**comb_fade(item_comb(i)) / c**comb_raise(item_comb(i)) * prod(jet_value(i, j, z, r, c) for j in range(item_size(i)))

@table(item_count(), item_zones(), item_nodes())
def item_sample(i: Nat, z: Nat, k: Nat) -> Real:
    q = item_comb(i)
    return comb_denominator(q, z, k) * item_value(i, z, comb_radius(q, z, k)) if z < comb_zones(q) and k < comb_nodes(q) else 0

@table(item_count(), item_zones(), item_nodes())
def item_control(i: Nat, z: Nat, j: Nat) -> Real:
    q = item_comb(i)
    return sum(comb_weight(q, j, k) * item_sample(i, z, k) for k in range(comb_nodes(q))) if z < comb_zones(q) and j < comb_nodes(q) else 0

# ---- Laws ----
# A law uses some rules, with one kernel. Their sum equals that of its deposits, each of which adds a multiple of an item to an entry of a block.
# The rows of a block are monomials. A law with no rules just moves terms between entries.

def law_count() -> Nat: ...
def law_kernel(law: Nat) -> Nat: ...
def law_scale(law: Nat) -> Real: ...
def use_start(law: Nat) -> Nat: ...
def use_rule(n: Nat) -> Nat: ...
def use_factor(n: Nat) -> Real: ...
def deposit_start(law: Nat) -> Nat: ...
def deposit_item(n: Nat) -> Nat: ...
def deposit_factor(n: Nat) -> Real: ...
def deposit_place(k: Nat, n: Nat) -> Nat: ...  # Its block, row and column, and its number in that entry.
def block_total() -> Nat: ...
def block_family(b: Nat) -> Nat: ...
def block_comb(b: Nat) -> Nat: ...
def block_rows(b: Nat) -> Nat: ...
def row_code(b: Nat, x: Nat) -> Nat: ...

def law_uses(law: Nat) -> Nat:
    return use_start(law + 1) - use_start(law)

def law_rule(law: Nat, k: Nat) -> Nat:
    return use_rule(use_start(law) + k)

def law_deposits(law: Nat) -> Nat:
    return deposit_start(law + 1) - deposit_start(law)

@table(deposit_start(law_count()))
def deposit_key(n: Nat) -> Nat:
    i = deposit_item(n)
    left = row_code(deposit_place(0, n), deposit_place(1, n))
    right = row_code(deposit_place(0, n), deposit_place(2, n))
    return number_for(item_family(i), item_code(i), left * right if item_family(i) < 4 else left, 1 if item_family(i) < 4 else right)

def law_excess(law: Nat, key: Nat) -> Real:
    start = deposit_start(law)
    return (sum(use_factor(use_start(law) + k) * listed_coefficient(law_rule(law, k), key) for k in range(law_uses(law)))
            - sum(deposit_factor(start + j) if deposit_key(start + j) == key else 0 for j in range(law_deposits(law))))

assert all(all(law_excess(law, listed_key(listed_start(law_rule(law, k)) + j)) == 0 for k in range(law_uses(law)) for j in range(listed_count(law_rule(law, k))))
           and all(law_excess(law, deposit_key(deposit_start(law) + j)) == 0 for j in range(law_deposits(law))) for law in range(law_count()))

# ---- Blocks ----
# Each entry has a receipt for each of its deposits.

def block_entries(b: Nat) -> Nat: ...
def entry_receipts(e: Nat) -> Nat: ...
def receipt_law(n: Nat) -> Nat: ...
def receipt_number(n: Nat) -> Nat: ...

def receipt_start(b: Nat, x: Nat, y: Nat) -> Nat:
    return entry_receipts(block_entries(b) + block_rows(b) * x + y)

def receipt_count(b: Nat, x: Nat, y: Nat) -> Nat:
    return receipt_start(b, x, y + 1) - receipt_start(b, x, y)

def receipt_deposit(n: Nat) -> Nat:
    return deposit_start(receipt_law(n)) + receipt_number(n)

@table(deposit_start(law_count()))
def receipt_item(n: Nat) -> Nat:
    return deposit_item(receipt_deposit(n))

@table(deposit_start(law_count()))
def receipt_factor(n: Nat) -> Real:
    return law_scale(receipt_law(n)) * deposit_factor(receipt_deposit(n))

def is_receipt(b: Nat, x: Nat, y: Nat, k: Nat) -> Nat:
    n = receipt_start(b, x, y) + k
    m = receipt_deposit(n)
    i = receipt_item(n)
    return 1 if ((receipt_law(n) < law_count() and receipt_number(n) < law_deposits(receipt_law(n)))
                 and (deposit_place(0, m) == b and deposit_place(1, m) == x and deposit_place(2, m) == y and deposit_place(3, m) == k)
                 and deposit_key(m) != 0 and i < item_count() and item_family(i) == block_family(b) and item_comb(i) == block_comb(b)
                 and item_kernel(i) == law_kernel(receipt_law(n))) else 0

assert all(is_receipt(b, x, y, k) == 1 for b in range(block_total()) for x in range(block_rows(b)) for y in range(block_rows(b)) for k in range(receipt_count(b, x, y)))
assert sum(law_deposits(law) for law in range(law_count())) == sum(receipt_count(b, x, y) for b in range(block_total()) for x in range(block_rows(b)) for y in range(block_rows(b)))

def block_control(b: Nat, z: Nat, j: Nat, x: Nat, y: Nat) -> Real:
    start = receipt_start(b, x, y)
    return sum(receipt_factor(start + k) * item_control(receipt_item(start + k), z, j) for k in range(receipt_count(b, x, y)))

assert all(block_comb(b) < comb_count() and comb_nodes(block_comb(b)) <= item_nodes() for b in range(block_total()))
assert all(comb_nodes(block_comb(b)) <= j or psd(block_rows(b), lambda x, y: block_control(b, z, j, x, y))
           for j in range(item_nodes()) for b in range(block_total()) for z in range(comb_zones(block_comb(b))))


# ===== pair_gas =====

# needs: pair_blocks pair_margins
# The certificate says that 0 <= 2 A (E - μ N) + C t² Ω. Here A and C are its multiples of the energy and of the pressure.

def use_weight(law: Nat, k: Nat) -> Real:
    return law_scale(law) * use_factor(use_start(law) + k)

assert all(law_rule(law, k) < diagram_count() and rule_applies(law_kernel(law), law_rule(law, k)) == 1
           and all(term_line(law_rule(law, k), t, 0) != 4 or has_symbol(law_kernel(law)) == 1 for t in range(term_lines(law_rule(law, k))))
           for law in range(law_count()) for k in range(law_uses(law)))
assert all(diagram_rule(law_rule(law, k)) != 6 or 0 <= use_weight(law, k) for law in range(law_count()) for k in range(law_uses(law)))
assert zero_curve() < global_curves() and curve_degree(zero_curve()) == 0 and curve_symbol(zero_curve(), 0) == 0

energy_multiple = sum(use_weight(law, k) if diagram_rule(law_rule(law, k)) == 7 else 0 for law in range(law_count()) for k in range(law_uses(law)))
pressure_multiple = sum(use_weight(law, k) * real(dims)**diagram_edges(law_rule(law, k)) * real(0)**diagram_size(law_rule(law, k)) if diagram_rule(law_rule(law, k)) == 5 else 0
                        for law in range(law_count()) for k in range(law_uses(law)))

# The integral of cos^n over a quarter of a turn.
def wallis(n: Nat) -> Real:
    return pi / 2 if n == 0 else 1 if n == 1 else (n - 1) / n * wallis(n - 2)

# Our unit of length, in bohr, is the integral of the screen along a ray.
length_unit = sum(curve_coefficient(screen_curve(), j) * wallis(dims - 1 + 2 * j) for j in range(curve_degree(screen_curve()) + 1))

assert 0 < energy_multiple and 0 <= pressure_multiple and 0 < length_unit and 0 < wide_spare() and 0 < wall_slope()

def fluid_bound(volume: Real) -> Real:
    return chemical_potential() - pressure_multiple * wide_mean()**2 / (2 * energy_multiple) * volume / curve_mass(wide_curve())

# In hartree, if each electron has this volume in atomic units.
def pairs_bound(volume: Real) -> Real:
    screening = (curve_jet(screen_curve(), 0, 0, 0, 1) + length_unit**dims / volume * curve_mass(screen_curve()) / (real(dims) - 1)) / 2
    return (fluid_bound(volume / length_unit**dims) - screening) / length_unit**2


# ===== Our system =====

bits = 192
def cell_det(a: Real, b: Real, c: Real, d: Real) -> Real:
    return a * d - b * c

cell_volume = abs(cell_det(76.18, 0, 38.09, 38.09 * sqrt(3)))

assert 0 < cell_volume
assert dims == 2
assert -0.02475121 < show(pairs_bound(cell_volume))
```

The certificate's arrays, by value or by size: space_dimension = 2; global_curves = 667; longest_curve = 27; curve_degree: 667; curve_low: 667; symbol_part: 667 × 27 × 3; comb_degree = [115, 26, 55, 0, 330, 330]; comb_nodes = [240, 240, 240, 1, 742, 742]; comb_zones = [11, 9, 1, 1, 28, 5]; comb_raise = [3, 0, 0, 0, 0, 0]; comb_fade = [0, 26, 0, 0, 0, 0]; comb_count = 6; longest_comb = 742; most_zones = 28; item_nodes = 240; item_zones = 11; zone_knot: 6 × 29; zone_tilt: 6 × 28; zone_overlap = 7.888609052210118e-31; wave_scale = 15.6; margin_comb = [4, 4, 4, 4, 5, 4]; margin_degree = 330; local_degree = 27; local_coefficient: 1259 × 11 × 28; potential_curve = 0; wide_curve = 1; zero_curve = 8; screen_curve = 10; jump_count = 3; jump_gain = [4, 5, 6]; jump_density = [11, 12, 13]; jump_price = [689.5007934570312, 1151.0721435546875, 2896.192626953125]; chemical_potential = 16048.121540003474; wide_mean = 25.920000076293945; wide_spare = 1.8189894035458565e-12; wall_slope = 7.006492321624085e-46; wall_order = 3; diagram_rule: 5352; diagram_labels: 5352; diagram_size: 5352; diagram_kind: 5352 × 12; diagram_edges: 5352; diagram_end: 5352 × 7 × 4; diagram_split: 5352; diagram_flip: 5352; diagram_curve: 5352; diagram_jump: 5352; diagram_order: 5352; diagram_majorant: 5352; diagram_count = 5352; listed_start: 5353; listed_key: 105982; listed_factor: 105982; item_family: 4482; item_comb: 4482; item_kernel: 4482; item_size: 4482; item_count = 4482; item_jet: 4482 × 7 × 3; deposit_item: 72086; deposit_factor: 72086; deposit_place: 4 × 72086; receipt_law: 72086; receipt_number: 72086; law_kernel: 2070; law_scale: 2070; use_rule: 14266; use_factor: 14266; block_family = [2, 2, 3, 3, 3, 3, 4, 4, 1, 1, 2, 2, 2, 2, 2, 2, 2, 2, 2, 2, 2, 2, 2, 2, 2, 2, 5, 5, 6, 6, 7, 7, 8, 8]; block_comb = [0, 0, 0, 0, 0, 0, 1, 1, 3, 3, 2, 2, 2, 2, 2, 2, 2, 2, 2, 2, 2, 2, 2, 2, 2, 2, 3, 3, 3, 3, 3, 3, 3, 3]; block_rows = [61, 54, 16, 16, 14, 14, 16, 12, 23, 18, 5, 5, 5, 5, 4, 4, 4, 4, 5, 5, 5, 5, 4, 4, 4, 4, 7, 3, 9, 5, 9, 5, 9, 5]; law_count = 2070; use_start: 2071; deposit_start: 2071; block_total = 34; block_entries: 35; entry_receipts: 9499; row_code: 34 × 61; hash_size = 38791; hash_slot: 38791; ….

The calls to `show` printed:

```text
[-0.02475120393941509828273832 +/- 4.96e-27]
```

## Proof

Comments that start with `-->` or `/->` are Lean's own output: what is new in the first goal and its hypotheses before the next tactic, apart from very long entries. In them, … is a subterm that hasn't changed since that goal or hypothesis was last shown.

```lean
-- Left out here: 313 repetitive declarations (Point, Config, IsFermiState, …, between_apply).
section Pairs.Poisson
open Filter FourierTransform MeasureTheory Real Set Topology
open scoped RealInnerProductSpace
namespace Jellium
variable {d : ℕ} {a : ℝ}
namespace HasSpectrum
variable {f g f' g' : Point d → ℝ}

/-- Stretching a kernel squeezes its spectrum. -/
theorem stretch (h : HasSpectrum f g) (ha : 0 < a) :
    HasSpectrum (fun r => f (a⁻¹ • r)) fun k => a ^ d * g (a • k) := by
  refine ⟨(h.integrable.comp_smul ha.ne').const_mul _, fun r => ?_⟩
  --> r : Point d  ⊢ f (a⁻¹ • r) = ∫ (k : Point d), a ^ d * g (a • k) * cos ⟪k, r⟫
  simpa [h.eq, inner_smul_left, inner_smul_right, ha.ne', mul_assoc, integral_const_mul] using
    volume.integral_comp_inv_smul_of_nonneg (fun k => g (a • k) * cos ⟪k, r⟫) ha.le

/-- The spectrum of a mixture of kernels of positive type. -/
theorem mixture {S : Set ℝ} {f g : ℝ → Point d → ℝ} (hS : MeasurableSet S)
    (each : ∀ t ∈ S, HasSpectrum (f t) (g t)) (pos : ∀ t ∈ S, ∀ k, 0 ≤ g t k)
    (measurable : Measurable g.uncurry) (int : IntegrableOn (f · 0) S) :
    HasSpectrum (fun r => ∫ t in S, f t r) fun k => ∫ t in S, g t k := by
  have joint : Integrable g.uncurry ((volume.restrict S).prod volume) :=
    (integrable_prod_iff measurable.aestronglyMeasurable).2
      ⟨ae_restrict_of_forall_mem hS fun t ht => (each t ht).integrable,
        int.congr_fun (fun t ht => by simp [(each t ht).eq, abs_of_nonneg (pos t ht _)]) hS⟩
  refine ⟨joint.integral_prod_right, fun r => ?_⟩
  --> r : Point d  ⊢ ∫ (t : ℝ) in S, f t r = ∫ (k : Point d), (∫ (t : ℝ) in S, g t k) * cos ⟪k, r⟫
  simp only [← integral_mul_const]
  --> ⊢ ∫ (t : ℝ) in S, f t r = ∫ (k : Point d), ∫ (a : ℝ) in S, g a k * cos ⟪k, r⟫
  rw [← integral_integral_swap (by exact integrable_mul_cos_comp joint (by fun_prop))]
  --> ⊢ ∫ (t : ℝ) in S, f t r = ∫ (x : ℝ) in S, ∫ (y : Point d), g x y * cos ⟪y, r⟫
  exact setIntegral_congr_fun hS fun t ht => (each t ht).eq r

theorem re_integral_exp_smul (int : Integrable f) {θ : Point d → ℝ} (hθ : Continuous θ) :
    (∫ y, Complex.exp (θ y * .I) • (f y : ℂ)).re = ∫ y, f y * cos (θ y) := by
  simpa [mul_comm (f _)] using (integral_re (int.ofReal.bdd_mul (c := 1)
    (f := fun y => Complex.exp (θ y * .I)) (by fun_prop) (by simp))).symm

/-- Fourier's inversion formula. -/
theorem transform (h : HasSpectrum f g) (int : Integrable f) (cont : Continuous g)
    (even : ∀ k, g (-k) = g k) (k : Point d) (θ : ℝ) :
    ∫ y, f y * cos (θ + ⟪k, y⟫) = (2 * π) ^ d * g k * cos θ := by
  have forward : 𝓕 (fun k => (g k : ℂ)) = fun y => (f ((2 * π) • y) : ℂ) := by
    ext y
    --> y : Point d  ⊢ 𝓕 (fun k => ↑(g k)) y = ↑(f ((2 * π) • y))
    refine (Complex.conj_eq_iff_re.1 ?_).symm.trans ?_ <;> rw [fourier_eq']
    --> ⊢ (starRingEnd ℂ) (∫ (v : Point d), Complex.exp (↑(-2 * π * ⟪v, y⟫) * Complex.I) • ↑(g v)) = ∫ (v : Point d), Complex.exp (↑(-2 * π * ⟪v, y⟫) * Complex.I) • ↑(g v)
    · rw [← integral_conj, ← integral_neg_eq_self]
      --> ⊢ ∫ (x : Point d), (starRingEnd ℂ) (Complex.exp (↑(-2 * π * ⟪-x, y⟫) * Complex.I) • ↑(g (-x))) = …
      simp [← Complex.exp_conj, even, map_ofNat]
    --> ⊢ ↑(∫ (v : Point d), Complex.exp (↑(-2 * π * ⟪v, y⟫) * Complex.I) • ↑(g v)).re = ↑(f ((2 * π) • y))
    · rw [re_integral_exp_smul h.integrable (by fun_prop)]
      --> ⊢ ↑(∫ (y_1 : Point d), g y_1 * cos (-2 * π * ⟪y_1, y⟫)) = ↑(f ((2 * π) • y))
      simp [h.eq, inner_smul_right]
  replace int := int.comp_smul two_pi_pos.ne'
  --> int : Integrable (fun x => f ((2 * π) • x)) volume
  have back := Integrable.fourierInv_fourier_eq (f := fun k => (g k : ℂ)) (v := k)
    h.integrable.ofReal (forward ▸ int.ofReal) (by fun_prop)
  --> back : 𝓕⁻ (𝓕 fun k => ↑(g k)) k = ↑(g k)
  apply_fun fun z => (Complex.exp (θ * .I) • z).re at back
  --> back : (Complex.exp (↑θ * Complex.I) • 𝓕⁻ (𝓕 fun k => ↑(g k)) k).re = (Complex.exp (↑θ * Complex.I) • ↑(g k)).re
  simp only [forward, fourierInv_eq', ← integral_smul, smul_smul, ← Complex.exp_add, ← add_mul,
    ← Complex.ofReal_add] at back
  --> back : (∫ (a : Point d), Complex.exp (↑(θ + 2 * π * ⟪a, k⟫) * Complex.I) • ↑(f ((2 * π) • a))).re = …
  rw [re_integral_exp_smul int (by fun_prop)] at back
  --> back : ∫ (y : Point d), f ((2 * π) • y) * cos (θ + 2 * π * ⟪y, k⟫) = (Complex.exp (↑θ * Complex.I) • ↑(g k)).re
  simp only [real_inner_comm k, ← inner_smul_right] at back
  --> back : ∫ (y : Point d), f ((2 * π) • y) * cos (θ + ⟪k, (2 * π) • y⟫) = (Complex.exp (↑θ * Complex.I) • ↑(g k)).re
  rw [volume.integral_comp_smul_of_nonneg (fun y => f y * cos (θ + ⟪k, y⟫)) _
    (hR := two_pi_pos.le), inv_smul_eq_iff₀ (by positivity)] at back
  --> back : ∫ (x : Point d), f x * cos (θ + ⟪k, x⟫) = (2 * π) ^ Module.finrank ℝ (Point d) • …
  simp [back, mul_assoc, mul_comm (g k)]

/-- Convolution multiplies the spectra. -/
theorem convolution (h : HasSpectrum f g) (int : Integrable f) (cont : Continuous g)
    (even : ∀ k, g (-k) = g k) (h' : HasSpectrum f' g') (r : Point d) :
    ∫ y, f y * f' (r + y) = ∫ k, g' k * ((2 * π) ^ d * g k * cos ⟪k, r⟫) := by
  simp only [← h.transform int cont even]
  --> ⊢ ∫ (y : Point d), f y * f' (r + y) = ∫ (k : Point d), g' k * ∫ (y : Point d), f y * cos (⟪k, r⟫ + ⟪k, y⟫)
  simp only [h'.eq, ← integral_const_mul, ← mul_assoc, inner_add_right, mul_comm (g' _) (f _)]
  --> ⊢ ∫ (y : Point d) (a : Point d), f y * g' a * cos (⟪a, r⟫ + ⟪a, y⟫) = ∫ (k : Point d) (a : Point d), f a * g' k * cos (⟪k, r⟫ + ⟪k, a⟫)
  exact integral_integral_swap (integrable_mul_cos_comp (int.mul_prod h'.integrable) (by fun_prop))

end HasSpectrum

namespace Pairs

open Ground

/-! ## Poisson's kernel -/

/-- An exponential is a mixture of Gaussians. We substitute `u = t - a / t`, and the two terms of
its derivative give equal integrals. -/
theorem integral_exp_mul_exp_div (ha : 0 < a) :
    ∫ t in Ioi 0, exp (-t ^ 2) * exp (-(a / t) ^ 2) = √π / 2 * exp (-(2 * a)) := by
  let F (t : ℝ) := exp (-1 * (t - a / t) ^ 2)
  have slope (t) (ht : t ∈ Ioi 0) : HasDerivWithinAt (a / ·) (-(a / t ^ 2)) (Ioi 0) t :=
    ((hasDerivWithinAt_inv ht.ne' _).const_mul a).congr_deriv (by ring)
  have anti : StrictAntiOn (a / ·) (Ioi 0) := fun s hs t _ => div_lt_div_of_pos_left ha hs
  have onto : (fun t => t - a / t) '' Ioi 0 = univ := eq_univ_of_forall fun u => by
    --> u : ℝ  ⊢ u ∈ (fun t => t - a / t) '' Ioi 0
    have pos : 0 < u + √(u ^ 2 + 4 * a) := by
      linarith [neg_sqrt_lt_of_sq_lt (show u ^ 2 < u ^ 2 + 4 * a by linarith)]
    refine ⟨_, half_pos pos, ?_⟩
    --> ⊢ (fun t => t - a / t) ((u + √(u ^ 2 + 4 * a)) / 2) = u
    field_simp
    --> ⊢ (u + √(u ^ 2 + 4 * a)) ^ 2 - a * 2 ^ 2 = u * (u + √(u ^ 2 + 4 * a)) * 2
    linear_combination sq_sqrt (show 0 ≤ u ^ 2 + 4 * a by positivity)
  have whole := integral_image_eq_integral_deriv_smul_of_monotoneOn measurableSet_Ioi
    (f := fun t => t - a / t) (fun t ht => (hasDerivWithinAt_id t _).sub (slope t ht))
    (monotoneOn_id.add anti.antitoneOn.neg) fun u => exp (-1 * u ^ 2)
  --> whole : ∫ (x : ℝ) in (fun t => t - a / t) '' Ioi 0, rexp (-1 * x ^ 2) = ∫ (x : ℝ) in Ioi 0, (1 - -(a / x ^ 2)) • rexp (-1 * (x - a / x) ^ 2)
  have half := integral_image_eq_integral_abs_deriv_smul measurableSet_Ioi slope anti.injOn F
  --> half : ∫ (x : ℝ) in (fun x => a / x) '' Ioi 0, F x = ∫ (x : ℝ) in Ioi 0, |(-(a / x ^ 2))| • F (a / x)
  have symm (t) : F (a / t) = F t := by simp only [F, div_div_cancel₀ ha.ne', sub_sq_comm]
  rw [show (a / ·) '' Ioi 0 = Ioi 0 from Subset.antisymm (image_subset_iff.2 fun _ => div_pos ha)
    fun t ht => ⟨a / t, div_pos ha ht, div_div_cancel₀ ha.ne'⟩] at half
  --> half : ∫ (x : ℝ) in Ioi 0, F x = ∫ (x : ℝ) in Ioi 0, |(-(a / x ^ 2))| • F (a / x)
  simp only [onto, setIntegral_univ, integral_gaussian, div_one, sub_neg_eq_add, add_smul,
    one_smul, symm, abs_neg, abs_div, abs_sq, abs_of_pos ha] at whole half
  --> whole : √π = ∫ (x : ℝ) in Ioi 0, rexp (-1 * (x - a / x) ^ 2) + (a / x ^ 2) • rexp (-1 * (x - a / x) ^ 2)
  --> half : ∫ (x : ℝ) in Ioi 0, F x = ∫ (x : ℝ) in Ioi 0, (a / x ^ 2) • F x
  have int := (integrable_add_iff_of_nonneg (f := F) (g := fun t => (a / t ^ 2) • F t)
    (by fun_prop) (.of_forall fun _ => by positivity) (.of_forall fun _ => by positivity)).1
    (.of_integral_ne_zero (whole.symm.trans_ne (by positivity)))
  --> int : Integrable F (volume.restrict (Ioi 0)) ∧ Integrable (fun t => (a / t ^ 2) • F t) (volume.restrict (Ioi 0))
  rw [whole, integral_add int.1 int.2, ← half, add_self_div_two, ← integral_mul_const]
  --> ⊢ ∫ (t : ℝ) in Ioi 0, rexp (-t ^ 2) * rexp (-(a / t) ^ 2) = ∫ (a_1 : ℝ) in Ioi 0, F a_1 * rexp (-(2 * a))
  refine setIntegral_congr_fun measurableSet_Ioi fun t (ht : 0 < t) => ?_
  --> t : ℝ;  ht : 0 < t  ⊢ rexp (-t ^ 2) * rexp (-(a / t) ^ 2) = F t * rexp (-(2 * a))
  simp only [F, ← exp_add, exp_eq_exp]
  --> ⊢ -t ^ 2 + -(a / t) ^ 2 = -1 * (t - a / t) ^ 2 + -(2 * a)
  field

/-- The integral of Poisson's kernel, which is the area of a hemisphere. -/
noncomputable def poissonMass (d : ℕ) : ℝ := √π ^ (d + 1) / Gamma ((d + 1) / 2)

/-- The spectrum of Poisson's kernel. -/
noncomputable def damping (k : Point d) : ℝ := poissonMass d / (2 * π) ^ d * exp (-‖k‖)

theorem poissonMass_pos : 0 < poissonMass d := by unfold poissonMass; /-> ⊢ 0 < √π ^ (d + 1) / Gamma ((↑d + 1) / 2) -/ positivity

theorem damping_pos (k : Point d) : 0 < damping k := by unfold damping poissonMass; /-> ⊢ 0 < √π ^ (d + 1) / Gamma ((↑d + 1) / 2) / (2 * π) ^ d * rexp (-‖k‖) -/ positivity

@[fun_prop] theorem continuous_damping : Continuous (damping (d := d)) := by
  unfold damping; /-> ⊢ Continuous fun k => poissonMass d / (2 * π) ^ d * rexp (-‖k‖) -/ fun_prop

variable [NeZero d]

/-- **Poisson's kernel** is a mixture of Gaussians, and their spectra add up to an exponential. -/
theorem hasSpectrum_poisson : HasSpectrum (fun r : Point d => height r ^ (d + 1)) damping := by
  let w (t : ℝ) := 2 / Gamma ((d + 1) / 2) * (t ^ d * exp (-t ^ 2))
  have value (r : Point d) : ∫ t in Ioi 0, w t * exp (-t ^ 2 * ‖r‖ ^ 2) = height r ^ (d + 1) := by
    have gamma := integral_rpow_mul_exp_neg_mul_rpow two_pos
      (neg_one_lt_zero.trans_le d.cast_nonneg) (show 0 < 1 + ‖r‖ ^ 2 by positivity)
    --> gamma : ∫ (x : ℝ) in Ioi 0, x ^ ↑d * rexp (-(1 + ‖r‖ ^ 2) * x ^ 2) = (1 + ‖r‖ ^ 2) ^ (-(↑d + 1) / 2) * (1 / 2) * Gamma ((↑d + 1) / 2)
    rw [rpow_div_two_eq_sqrt _ (by positivity), rpow_neg_eq_inv_rpow, ← height_apply,
      rpow_add_one (height_pos r).ne'] at gamma
    --> gamma : … = height r ^ ↑d * height r * (1 / 2) * Gamma ((↑d + 1) / 2)
    have eq (t : ℝ) : -t ^ 2 + -t ^ 2 * ‖r‖ ^ 2 = -(1 + ‖r‖ ^ 2) * t ^ 2 := by ring
    simp only [rpow_natCast, rpow_ofNat] at gamma
    --> gamma : ∫ (x : ℝ) in Ioi 0, x ^ d * rexp (-(1 + ‖r‖ ^ 2) * x ^ 2) = height r ^ d * height r * (1 / 2) * Gamma ((↑d + 1) / 2)
    simp only [w, mul_assoc, ← exp_add, eq, integral_const_mul, gamma]
    --> ⊢ 2 / Gamma ((↑d + 1) / 2) * (height r ^ d * (height r * (1 / 2 * Gamma ((↑d + 1) / 2)))) = height r ^ (d + 1)
    field
  simp only [← value]
  --> ⊢ HasSpectrum (fun r => ∫ (t : ℝ) in Ioi 0, w t * rexp (-t ^ 2 * ‖r‖ ^ 2)) damping
  refine (HasSpectrum.mixture measurableSet_Ioi
    (fun t ht => (hasSpectrum_gaussianSpectrum ht).const_mul (w t))
    (fun t (ht : 0 < t) k => mul_nonneg (by positivity) (gaussianSpectrum_pos ht _).le)
    (by unfold gaussianSpectrum; fun_prop) (.of_integral_ne_zero ((value 0).trans_ne
      (pow_pos (height_pos _) _).ne'))).congr_ae ((volume.ae_ne 0).mono fun k hk => ?_)
  --> k : Point d;  hk : k ≠ 0  ⊢ ∫ (t : ℝ) in Ioi 0, w t * gaussianSpectrum d t ‖k‖ = damping k
  trans 2 / Gamma ((d + 1) / 2) / (2 * √π) ^ d * (√π / 2 * exp (-(2 * (‖k‖ / 2))))
  --> ⊢ … = 2 / Gamma ((↑d + 1) / 2) / (2 * √π) ^ d * (√π / 2 * rexp (-(2 * (‖k‖ / 2))))
  · rw [← integral_exp_mul_exp_div (by positivity), ← integral_const_mul]
    --> ⊢ … = ∫ (a : ℝ) in Ioi 0, … * (rexp (-a ^ 2) * rexp (-(‖k‖ / 2 / a) ^ 2))
    refine setIntegral_congr_fun measurableSet_Ioi fun t (ht : 0 < t) => ?_
    --> t : ℝ;  ht : 0 < t
    --> ⊢ w t * gaussianSpectrum d t ‖k‖ = … * (rexp (-t ^ 2) * rexp (-(‖k‖ / 2 / t) ^ 2))
    simp only [w, gaussianSpectrum, inv_pow, mul_pow, div_div]
    --> ⊢ 2 / Gamma ((↑d + 1) / 2) * (t ^ d * rexp (-t ^ 2)) * ((2 ^ d * √π ^ d * t ^ d)⁻¹ * rexp (-(‖k‖ / (2 * t)) ^ 2)) = 2 / (Gamma ((↑d + 1) / 2) * (2 ^ d * √π ^ d)) * (rexp (-t ^ 2) * rexp (-(‖k‖ / (2 * t)) ^ 2))
    field
  --> ⊢ 2 / Gamma ((↑d + 1) / 2) / (2 * √π) ^ d * (√π / 2 * rexp (-(2 * (‖k‖ / 2)))) = damping k
  · rw [damping, show 2 * π = 2 * (√π * √π) by simp [pi_nonneg]]
    --> ⊢ … = poissonMass d / (2 * (√π * √π)) ^ d * rexp (-‖k‖)
    simp only [poissonMass, mul_pow, pow_succ]
    --> ⊢ 2 / Gamma ((↑d + 1) / 2) / (2 ^ d * √π ^ d) * (√π / 2 * rexp (-(2 * (‖k‖ / 2)))) = √π ^ d * √π / Gamma ((↑d + 1) / 2) / (2 ^ d * (√π ^ d * √π ^ d)) * rexp (-‖k‖)
    field_simp

theorem integrable_damping_mul (n : ℕ) : Integrable fun k : Point d => damping k * ‖k‖ ^ n := by
  simp only [damping, mul_assoc]
  --> ⊢ Integrable (fun k => poissonMass d / (2 * π) ^ d * (rexp (-‖k‖) * ‖k‖ ^ n)) volume
  refine .const_mul ((integrable_fun_norm_addHaar _ (f := fun k => exp (-k) * k ^ n)).2 ?_) _
  --> ⊢ IntegrableOn (fun y => y ^ (Module.finrank ℝ (Point d) - 1) • (rexp (-y) * y ^ n)) (Ioi 0) volume
  convert GammaIntegral_convergent (Nat.cast_add_one_pos (d - 1 + n)) using 2 with k
  --> k : ℝ
  --> ⊢ k ^ (Module.finrank ℝ (Point d) - 1) • (rexp (-k) * k ^ n) = rexp (-k) * k ^ (↑(d - 1 + n) + 1 - 1)
  rw [add_sub_cancel_right, rpow_natCast, finrank_euclideanSpace_fin, smul_eq_mul]
  --> ⊢ k ^ (d - 1) * (rexp (-k) * k ^ n) = rexp (-k) * k ^ (d - 1 + n)
  ring

/-! ## Polynomial symbols -/

/-- The coefficients of `mode d n`. The next one is `d + n + r ∂ / ∂r` times it. -/
def modeCoeff (d : ℕ) : ℕ → ℕ → ℝ
  | 0, j => if j = 0 then 1 else 0
  | n + 1, j => (n - 1 - 2 * j) * modeCoeff d n j +
      if j = 0 then 0 else (d + 2 * j - 1) * modeCoeff d n (j - 1)

/-- As a function of `c`, the kernel with the symbol `‖k‖ ^ n`. -/
def mode (d n : ℕ) (c : ℝ) : ℝ := ∑ j ∈ .range (n + 1), modeCoeff d n j * c ^ (d + 1 + 2 * j)

omit [NeZero d] in
theorem modeCoeff_of_lt {n j : ℕ} (h : n < j) : modeCoeff d n j = 0 := by
  induction n generalizing j <;> grind [modeCoeff]

omit [NeZero d] in
/-- The derivative along a ray keeps polynomials in `c`. -/
theorem hasDerivAt_height_smul_pow (x : Point d) (p : ℕ) (ha : a ≠ 0) :
    HasDerivAt (fun u => height (u • x) ^ p)
      (p * (height (a • x) ^ 2 - 1) * height (a • x) ^ p / a) a := by
  have unit : height (a • x) ^ 2 * (1 + a ^ 2 * ‖x‖ ^ 2) = 1 := by
    rw [height_apply, inv_pow, sq_sqrt (by positivity)]
    --> ⊢ (1 + ‖a • x‖ ^ 2)⁻¹ * (1 + a ^ 2 * ‖x‖ ^ 2) = 1
    simp [norm_smul, mul_pow, field]
  have slope := (height.hasDerivAt 0 x a).fun_pow p
  --> slope : HasDerivAt (fun i => height (0 + i • x) ^ p) (↑p * height (0 + a • x) ^ (p - 1) * (∂[x] height) (0 + a • x)) a
  simp only [zero_add, deriv_height] at slope
  --> slope : HasDerivAt (fun i => height (i • x) ^ p) (↑p * height (a • x) ^ (p - 1) * (-(height ^ 2 * bearing x)) (a • x)) a
  refine slope.congr_deriv (eq_div_of_mul_eq ha ?_)
  --> ⊢ ↑p * height (a • x) ^ (p - 1) * (-(height ^ 2 * bearing x)) (a • x) * a = …
  rcases p with _ | p <;> simp [bearing_apply, inner_smul_right]
  --> slope : HasDerivAt (fun i => height (i • x) ^ (p + 1)) (↑(p + 1) * height (a • x) ^ (p + 1 - 1) * (-(height ^ 2 * bearing x)) (a • x)) a
  --> ⊢ -((↑p + 1) * height (a • x) ^ p * (height (a • x) ^ 2 * (a * ‖x‖ ^ 2 * height (a • x))) * a) = (↑p + 1) * (height (a • x) ^ 2 - 1) * height (a • x) ^ (p + 1)
  linear_combination -(p + 1) * height (a • x) ^ (p + 1) * unit

omit [NeZero d] in
theorem hasDerivAt_mode (n : ℕ) (x : Point d) :
    HasDerivAt (fun u : ℝ => u ^ (d + n) * mode d n (height (u • x)))
      (mode d (n + 1) (height x)) 1 := by
  refine ((hasDerivAt_pow _ _).mul (.fun_sum fun j _ =>
    (hasDerivAt_height_smul_pow x _ one_ne_zero).const_mul _)).congr_deriv (.symm ?_)
  --> ⊢ mode d (n + 1) (height x) = ↑(d + n) * 1 ^ (d + n - 1) * ∑ i ∈ Finset.range (n + 1), modeCoeff d n i * height (1 • x) ^ (d + 1 + 2 * i) + 1 ^ (d + n) * ∑ i ∈ Finset.range (n + 1), modeCoeff d n i * (↑(d + 1 + 2 * i) * (height (1 • x) ^ 2 - 1) * height (1 • x) ^ (d + 1 + 2 * i) / 1)
  simp only [mode, modeCoeff, add_mul, Finset.sum_add_distrib]
  --> ⊢ ∑ x_1 ∈ Finset.range (n + 1 + 1), (↑n - 1 - 2 * ↑x_1) * modeCoeff d n x_1 * height x ^ (d + 1 + 2 * x_1) + ∑ x_1 ∈ Finset.range (n + 1 + 1), (if x_1 = 0 then 0 else (↑d + 2 * ↑x_1 - 1) * modeCoeff d n (x_1 - 1)) * height x ^ (d + 1 + 2 * x_1) = …
  rw [Finset.sum_range_succ, Finset.sum_range_succ' _ (n + 1), modeCoeff_of_lt n.lt_succ_self]
  --> ⊢ ∑ x_1 ∈ Finset.range (n + 1), … + (↑n - 1 - 2 * ↑(n + 1)) * 0 * height x ^ (d + 1 + 2 * (n + 1)) + (∑ k ∈ Finset.range (n + 1), (if k + 1 = 0 then 0 else (↑d + 2 * ↑(k + 1) - 1) * modeCoeff d n (k + 1 - 1)) * height x ^ (d + 1 + 2 * (k + 1)) + (if 0 = 0 then 0 else (↑d + 2 * ↑0 - 1) * modeCoeff d n (0 - 1)) * height x ^ (d + 1 + 2 * 0)) = …
  simp only [mul_zero, zero_mul, add_zero, ite_true, Finset.mul_sum, ← Finset.sum_add_distrib]
  --> ⊢ ∑ x_1 ∈ Finset.range (n + 1), (… + (if x_1 + 1 = 0 then 0 else (↑d + 2 * ↑(x_1 + 1) - 1) * modeCoeff d n (x_1 + 1 - 1)) * height x ^ (d + 1 + 2 * (x_1 + 1))) = ∑ x_1 ∈ Finset.range (n + 1), (↑(d + n) * 1 ^ (d + n - 1) * (modeCoeff d n x_1 * height (1 • x) ^ (d + 1 + 2 * x_1)) + 1 ^ (d + n) * (modeCoeff d n x_1 * (↑(d + 1 + 2 * x_1) * (height (1 • x) ^ 2 - 1) * height (1 • x) ^ (d + 1 + 2 * x_1) / 1)))
  exact Finset.sum_congr rfl fun j _ => by simp; /-> j : ℕ;  x✝ : j ∈ Finset.range (n + 1)  ⊢ (↑n - 1 - 2 * ↑j) * modeCoeff d n j * height x ^ (d + 1 + 2 * j) + (↑d + 2 * (↑j + 1) - 1) * modeCoeff d n j * height x ^ (d + 1 + 2 * (j + 1)) = (↑d + ↑n) * (modeCoeff d n j * height x ^ (d + 1 + 2 * j)) + modeCoeff d n j * ((↑d + 1 + 2 * ↑j) * (height x ^ 2 - 1) * height x ^ (d + 1 + 2 * j)) -/ ring

/-- Each derivative by the width multiplies the transform by `‖k‖`. -/
theorem hasSpectrum_mode (n : ℕ) :
    HasSpectrum (fun x : Point d => mode d n (height x)) fun k => damping k * ‖k‖ ^ n := by
  induction n with
  --> ⊢ HasSpectrum (fun x => mode d 0 (height x)) fun k => damping k * ‖k‖ ^ 0
  | zero => simpa [mode, modeCoeff] using hasSpectrum_poisson
  | succ n ih =>
    --> ih : HasSpectrum (fun x => mode d n (height x)) fun k => damping k * ‖k‖ ^ n
    --> ⊢ HasSpectrum (fun x => mode d (n + 1) (height x)) fun k => damping k * ‖k‖ ^ (n + 1)
    refine ⟨integrable_damping_mul _, fun x => ?_⟩
    --> x : Point d  ⊢ mode d (n + 1) (height x) = ∫ (k : Point d), damping k * ‖k‖ ^ (n + 1) * cos ⟪k, x⟫
    let F (n : ℕ) (a : ℝ) (k : Point d) :=
      poissonMass d / (2 * π) ^ d * exp (-(a * ‖k‖)) * ‖k‖ ^ n
    have mass := poissonMass_pos (d := d)
    --> mass : 0 < poissonMass d
    have eq (n) {a : ℝ} (ha : 0 < a) (k) : F n a k = a⁻¹ ^ n * (damping (a • k) * ‖a • k‖ ^ n) := by
      simp [F, damping, norm_smul, abs_of_pos ha, mul_pow, field]
    have int (n) {a : ℝ} (ha : 0 < a) : Integrable (F n a) :=
      funext (eq n ha) ▸ ((integrable_damping_mul n).comp_smul ha.ne').const_mul _
    -- Stretch both sides by `a`, and differentiate at `a = 1`.
    have waves := (hasDerivAt_integral_of_dominated_loc_of_deriv_le
      (F := fun a k => F n a k * cos ⟪k, x⟫) (F' := fun a k => -(F (n + 1) a k * cos ⟪k, x⟫))
      (Ici_mem_nhds one_half_lt_one) (.of_forall fun _ => by fun_prop)
      (integrable_mul_cos_comp (int n one_pos) (by fun_prop)) (by fun_prop)
      (.of_forall fun k a (ha : _ ≤ a) => ?_) (int (n + 1) one_half_pos)
      (.of_forall fun k a _ => ((((hasDerivAt_mul_const _).fun_neg.exp.const_mul _).mul_const
        _).mul_const _).congr_deriv (by ring))).2
    --> waves : HasDerivAt (fun n_1 => ∫ (a : Point d), F n n_1 a * cos ⟪a, x⟫) (∫ (a : Point d), -(F (n + 1) 1 a * cos ⟪a, x⟫)) 1
    · have space := (hasDerivAt_mode n x).comp_of_eq 1 (hasDerivAt_inv one_ne_zero) inv_one.symm
      --> space : HasDerivAt ((fun u => u ^ (d + n) * mode d n (height (u • x))) ∘ fun y => y⁻¹) (mode d (n + 1) (height x) * -(1 ^ 2)⁻¹) 1
      have := space.unique <| waves.congr_of_eventuallyEq <|
        (eventually_gt_nhds one_pos).mono fun a ha => by
          --> a : ℝ;  ha : 0 < a
          --> ⊢ ((fun u => u ^ (d + n) * mode d n (height (u • x))) ∘ fun y => y⁻¹) a = (fun n_1 => ∫ (a : Point d), F n n_1 a * cos ⟪a, x⟫) a
          simp only [Function.comp, (ih.stretch ha).eq, eq n ha, ← integral_const_mul, inv_pow]
          --> ⊢ ∫ (a_1 : Point d), (a ^ (d + n))⁻¹ * (a ^ d * (damping (a • a_1) * ‖a • a_1‖ ^ n) * cos ⟪a_1, x⟫) = ∫ (a_1 : Point d), (a ^ n)⁻¹ * (damping (a • a_1) * ‖a • a_1‖ ^ n) * cos ⟪a_1, x⟫
          congr! 2
          --> ⊢ (a ^ (d + n))⁻¹ * (a ^ d * (damping (a • x✝) * ‖a • x✝‖ ^ n) * cos ⟪x✝, x⟫) = (a ^ n)⁻¹ * (damping (a • x✝) * ‖a • x✝‖ ^ n) * cos ⟪x✝, x⟫
          field
      --> this : mode d (n + 1) (height x) * -(1 ^ 2)⁻¹ = ∫ (a : Point d), -(F (n + 1) 1 a * cos ⟪a, x⟫)
      simpa [integral_neg, eq] using this
    --> k : Point d;  a : ℝ;  ha : 1 / 2 ≤ a  ⊢ ‖-(F (n + 1) a k * cos ⟪k, x⟫)‖ ≤ F (n + 1) (1 / 2) k
    · grw [norm_neg, norm_mul, norm_of_nonneg (by positivity), norm_eq_abs, abs_cos_le_one, mul_one]
      --> ⊢ F (n + 1) a k ≤ F (n + 1) (1 / 2) k
      unfold F
      --> ⊢ poissonMass d / (2 * π) ^ d * rexp (-(a * ‖k‖)) * ‖k‖ ^ (n + 1) ≤ poissonMass d / (2 * π) ^ d * rexp (-(1 / 2 * ‖k‖)) * ‖k‖ ^ (n + 1)
      gcongr

/-- The kernel whose symbol has the `n` coefficients `q`. -/
noncomputable def ofSymbol (n : ℕ) (q : ℕ → ℝ) (x : Point d) : ℝ :=
  ∑ i ∈ .range n, q i * mode d i (height x)

variable (m n : ℕ) (p q : ℕ → ℝ)

theorem hasSpectrum_ofSymbol :
    HasSpectrum (ofSymbol n q) fun k : Point d => damping k * ∑ i ∈ .range n, q i * ‖k‖ ^ i := by
  simp only [Finset.mul_sum, mul_left_comm (damping _)]
  --> ⊢ HasSpectrum (ofSymbol n q) fun k => ∑ x ∈ Finset.range n, q x * (damping k * ‖k‖ ^ x)
  exact .sum fun i _ => (hasSpectrum_mode i).const_mul _

omit [NeZero d] in
theorem integrable_ofSymbol : Integrable (ofSymbol (d := d) n q) :=
  integrable_finsetSum _ fun _ _ => .const_mul (integrable_finsetSum _ fun _ _ =>
    (integrable_height_pow _ (by simp; omega)).const_mul _) _

theorem integral_ofSymbol : ∫ x : Point d, ofSymbol (n + 1) q x = poissonMass d * q 0 := by
  simpa [damping, Finset.sum_range_succ', field] using (hasSpectrum_ofSymbol (d := d) (n + 1)
    q).transform (integrable_ofSymbol _ _) (by fun_prop) (by simp [damping]) 0 0

/-- **The convolution of two kernels.** -/
theorem integral_ofSymbol_mul (x : Point d) : ∫ y, ofSymbol m p y * ofSymbol n q (x + y) =
    ∑ i ∈ .range m, ∑ j ∈ .range n, poissonMass d * p i * q j / 2 ^ (d + i + j) *
      mode d (i + j) (height ((2⁻¹ : ℝ) • x)) := by
  rw [(hasSpectrum_ofSymbol m p).convolution (integrable_ofSymbol m p) (by fun_prop)
    (by simp [damping]) (hasSpectrum_ofSymbol n q), (HasSpectrum.sum fun i _ => .sum fun j _ =>
      ((hasSpectrum_mode (i + j)).stretch two_pos).const_mul _).eq x]
  --> ⊢ ∫ (k : Point d), (damping k * ∑ i ∈ Finset.range n, q i * ‖k‖ ^ i) * ((2 * π) ^ d * (damping k * ∑ i ∈ Finset.range m, p i * ‖k‖ ^ i) * cos ⟪k, x⟫) = ∫ (k : Point d), (∑ i ∈ Finset.range m, ∑ i_1 ∈ Finset.range n, poissonMass d * p i * q i_1 / 2 ^ (d + i + i_1) * (2 ^ d * (damping (2 • k) * ‖2 • k‖ ^ (i + i_1)))) * cos ⟪k, x⟫
  simp only [Finset.mul_sum, Finset.sum_mul, damping, norm_smul, norm_two, mul_pow]
  congr! 4 with k i _ j
  --> k : Point d;  i : ℕ;  a✝¹ : i ∈ Finset.range m;  j : ℕ;  a✝ : j ∈ Finset.range n
  --> ⊢ poissonMass d / (2 ^ d * π ^ d) * rexp (-‖k‖) * (q j * ‖k‖ ^ j) * (2 ^ d * π ^ d * (poissonMass d / (2 ^ d * π ^ d) * rexp (-‖k‖) * (p i * ‖k‖ ^ i)) * cos ⟪k, x⟫) = poissonMass d * p i * q j / 2 ^ (d + i + j) * (2 ^ d * (poissonMass d / (2 ^ d * π ^ d) * rexp (-(2 * ‖k‖)) * (2 ^ (i + j) * ‖k‖ ^ (i + j)))) * cos ⟪k, x⟫
  rw [two_mul, neg_add, exp_add]
  --> ⊢ … = … * (2 ^ d * (poissonMass d / (2 ^ d * π ^ d) * (rexp (-‖k‖) * rexp (-‖k‖)) * (2 ^ (i + j) * ‖k‖ ^ (i + j)))) * cos ⟪k, x⟫
  field

end Pairs

end Jellium

end Pairs.Poisson

section Pairs.Screen

/-! # Screening by any kernel

The integral of a radial kernel `κ (u • x)` over all `u > 0` is a multiple of `1 / ‖x‖`. If `κ` is
of positive type, then so are its wide copies, and its narrow ones add up to something integrable.
A Gaussian gives Ewald's split. But we need a tail that falls like a power, since a jump would make
a Gaussian tail much larger. -/

open Filter MeasureTheory Real Set Topology

namespace Jellium.Pairs

open Ground

variable {d : ℕ} {κ : Point d → ℝ} {a R : ℝ} {x : Point d}

/-- The copies of `κ` whose inverse widths lie in `S`. -/
noncomputable def band (κ : Point d → ℝ) (S : Set ℝ) (x : Point d) : ℝ := ∫ u in S, κ (u • x)

/-- The wide copies add up to a kernel of positive type. -/
theorem isPositiveType_band (h : IsPositiveType κ) : IsPositiveType (band κ (Ioc 0 a)) := by
  obtain ⟨g, h, pos⟩ := h
  --> g : Point d → ℝ;  h : HasSpectrum κ g;  pos : ∀ᵐ (k : Point d), 0 ≤ g k
  obtain ⟨g, measurable, pos, eq⟩ := h.integrable.aemeasurable.exists_measurable_nonneg pos
  --> h : HasSpectrum κ g✝;  pos✝ : ∀ᵐ (k : Point d), 0 ≤ g✝ k;  measurable : Measurable g;  pos : 0 ≤ g
  --> eq : g✝ =ᵐ[volume] g
  replace pos (u) (hu : u ∈ Ioc 0 a) (k) : 0 ≤ u⁻¹ ^ d * g (u⁻¹ • k) :=
    mul_nonneg (pow_pos (inv_pos.2 hu.1) d).le (pos _)
  refine ⟨_, .mixture measurableSet_Ioc (fun u hu => ?_) pos (by fun_prop) (by simp),
    .of_forall fun k => setIntegral_nonneg measurableSet_Ioc (pos · · k)⟩
  --> u : ℝ;  hu : u ∈ Ioc 0 a  ⊢ HasSpectrum (fun r => κ (u • r)) fun k => u⁻¹ ^ d * g (u⁻¹ • k)
  simpa using (h.congr_ae eq).stretch (inv_pos.2 hu.1)

/-- The narrow copies add up to an integrable one. -/
theorem integral_band (hd : 2 ≤ d) (cont : Continuous κ) (int : Integrable κ) (ha : 0 < a) :
    Integrable (band κ (Ioi a)) ∧ ∫ x, band κ (Ioi a) x = a / a ^ d / (d - 1) * ∫ x, κ x := by
  have steep : -(d : ℝ) < -1 := by simpa
  have each (f : Point d → ℝ) (u) (hu : u ∈ Ioi a) : ∫ x, f (u • x) = u ^ (-d : ℝ) * ∫ x, f x := by
    simp [volume.integral_comp_smul_of_nonneg f u (hR := (ha.trans hu).le)]
  have joint : Integrable (fun (u : ℝ) x => κ (u • x)).uncurry
      ((volume.restrict (Ioi a)).prod volume) := (integrable_prod_iff (by fun_prop)).2
    ⟨ae_restrict_of_forall_mem measurableSet_Ioi fun u hu => int.comp_smul (ha.trans hu).ne',
      (integrableOn_congr_fun (each (‖κ ·‖)) measurableSet_Ioi).2
        ((integrableOn_Ioi_rpow_of_lt steep ha).mul_const _)⟩
  refine ⟨joint.integral_prod_right, (integral_integral_swap joint).symm.trans ?_⟩
  --> ⊢ ∫ (x : ℝ) in Ioi a, ∫ (y : Point d), κ (x • y) = a / a ^ d / (↑d - 1) * ∫ (x : Point d), κ x
  rw [setIntegral_congr_fun measurableSet_Ioi (each κ), integral_mul_const,
    integral_Ioi_rpow_of_lt steep ha, rpow_add_one ha.ne', rpow_neg ha.le, rpow_natCast,
    neg_add_eq_sub, ← neg_sub, neg_div_neg_eq, inv_mul_eq_div]

/-- The copies of `κ` add up to `R / ‖x‖`, and `V` lies below those that are narrower than `κ`.
With `R` bohr as the unit of length, that sum is the repulsion of two electrons. -/
structure IsScreen (κ : Point d → ℝ) (V : Obs (Point d) ℝ) (R : ℝ) : Prop where
  positiveType : IsPositiveType κ
  integrable : Integrable κ
  pos : 0 < R
  band_eq : ∀ x ≠ 0, band κ (Ioi 0) x = R / ‖x‖
  /-- The screened charge `‖x‖ * V x` falls no faster than that of those copies. -/
  slope (x : Point d) : 0 ≤ V x + ∂[x] V x + κ x
  tendsto : ∀ x ≠ 0, Tendsto (fun u : ℝ => u * V (u • x)) atTop (𝓝 0)

namespace IsScreen

variable {V : Obs (Point d) ℝ} (h : IsScreen κ V R)
include h

theorem continuous : Continuous κ := h.positiveType.choose_spec.1.continuous

theorem integrableOn (hx : x ≠ 0) {S : Set ℝ} (sub : S ⊆ Ioi 0) :
    IntegrableOn (fun u => κ (u • x)) S :=
  .mono_set (.of_integral_ne_zero ((h.band_eq x hx).trans_ne (by simp [hx, h.pos.ne']))) sub

/-- Integrating `slope` out to infinity puts `V` below the narrow copies. -/
theorem le_band (hx : x ≠ 0) (ha : 0 < a) : a * V (a • x) ≤ band κ (Ioi a) x := by
  have cont : Continuous fun u : ℝ => κ (u • x) := h.continuous.comp (by fun_prop)
  have mono := monotone_of_hasDerivAt_nonneg (fun u => ((hasDerivAt_id' u).fun_mul
    (V.hasDerivAt 0 x u)).fun_add (cont.integral_hasStrictDerivAt a u).hasDerivAt)
    fun u => by simpa [Obs.deriv_apply] using h.slope (u • x)
  --> mono : Monotone fun i => i * V (0 + i • x) + ∫ (x_1 : ℝ) in a..i, κ (x_1 • x)
  simp only [zero_add] at mono
  --> mono : Monotone fun i => i * V (i • x) + ∫ (x_1 : ℝ) in a..i, κ (x_1 • x)
  simpa [band] using mono.ge_of_tendsto ((h.tendsto x hx).add
    (intervalIntegral_tendsto_integral_Ioi a (h.integrableOn hx (by grind)) tendsto_id)) a

/-- **The split,** in atomic units, and its cost if each electron has the volume `v`. -/
theorem exists_split (hd : 2 ≤ d) (v : ℝ) : ∃ f w, IsCoulombSplit f w ∧
    (∀ x ≠ 0, R⁻¹ ^ 2 * V (R⁻¹ • x) ≤ w x) ∧
      splitCost v f w 0 = (κ 0 + R ^ d / v * (∫ x, κ x) / (d - 1)) / 2 / R ^ 2 := by
  have pos := inv_pos.2 h.pos
  --> pos : 0 < R⁻¹
  obtain ⟨g, spectrum, nonneg⟩ := isPositiveType_band (a := R⁻¹) h.positiveType
  --> g : Point d → ℝ;  spectrum : HasSpectrum (band κ (Ioc 0 R⁻¹)) g;  nonneg : ∀ᵐ (k : Point d), 0 ≤ g k
  obtain ⟨int, total⟩ := integral_band hd h.continuous h.integrable pos
  --> int : Integrable (band κ (Ioi R⁻¹)) volume
  --> total : ∫ (x : Point d), band κ (Ioi R⁻¹) x = R⁻¹ / R⁻¹ ^ d / (↑d - 1) * ∫ (x : Point d), κ x
  refine ⟨_, _, ⟨⟨_, spectrum.const_mul R⁻¹, nonneg.mono fun _ => mul_nonneg pos.le⟩,
    int.const_mul R⁻¹, fun x hx => ?_⟩, fun x hx => ?_, ?_⟩
  --> x : Point d;  hx : x ≠ 0  ⊢ coulombKernel x = R⁻¹ * band κ (Ioc 0 R⁻¹) x + R⁻¹ * band κ (Ioi R⁻¹) x
  · rw [← mul_add, band, band, ← setIntegral_union (by simp) measurableSet_Ioi
      (h.integrableOn hx (by grind)) (h.integrableOn hx (by grind)), Ioc_union_Ioi_eq_Ioi pos.le,
      ← band, h.band_eq x hx, ← mul_div_assoc, inv_mul_cancel₀ h.pos.ne', coulombKernel]
  --> x : Point d;  hx : x ≠ 0  ⊢ R⁻¹ ^ 2 * V (R⁻¹ • x) ≤ R⁻¹ * band κ (Ioi R⁻¹) x
  · grw [sq, mul_assoc, h.le_band hx pos]
  --> ⊢ splitCost v (fun r => R⁻¹ * band κ (Ioc 0 R⁻¹) r) (fun x => R⁻¹ * band κ (Ioi R⁻¹) x) 0 = …
  · rw [splitCost, integral_const_mul, total]
    --> ⊢ 0 * v + R⁻¹ * band κ (Ioc 0 R⁻¹) 0 / 2 + R⁻¹ * (R⁻¹ / R⁻¹ ^ d / (↑d - 1) * ∫ (x : Point d), κ x) / (2 * v) = …
    simp [band, pos.le]
    --> ⊢ R⁻¹ * (R⁻¹ * κ 0) / 2 + R⁻¹ * (R⁻¹ * R ^ d / (↑d - 1) * ∫ (x : Point d), κ x) / (2 * v) = …
    ring

end IsScreen

/-! ## Powers of the height -/

theorem height_smul (u : ℝ) : height (u • x) = cos (arctan (u * ‖x‖)) := by
  simp [height_apply, cos_arctan, norm_smul, mul_pow]

theorem tendsto_arctan_mul_norm (hx : x ≠ 0) :
    Tendsto (fun u => arctan (u * ‖x‖)) atTop (𝓝 (π / 2)) :=
  (tendsto_nhds_of_tendsto_nhdsWithin tendsto_arctan_atTop).comp
    (tendsto_id.atTop_mul_const (norm_pos_iff.2 hx))

theorem tendsto_mul_height_pow (hx : x ≠ 0) (p : ℕ) :
    Tendsto (fun u : ℝ => u * height (u • x) ^ (p + 2)) atTop (𝓝 0) := by
  convert (Continuous.tendsto' (f := fun θ => sin θ * cos θ ^ (p + 1) / ‖x‖) (by fun_prop) _ 0
    (by simp)).comp (tendsto_arctan_mul_norm hx) using 2 with u
  --> u : ℝ
  --> ⊢ u * height (u • x) ^ (p + 2) = ((fun θ => sin θ * cos θ ^ (p + 1) / ‖x‖) ∘ fun u => arctan (u * ‖x‖)) u
  simp only [Function.comp, height_smul, sin_arctan, cos_arctan, pow_succ]
  --> ⊢ u * ((1 / √(1 + (u * ‖x‖) ^ 0 * (u * ‖x‖) * (u * ‖x‖))) ^ p * (1 / √(1 + (u * ‖x‖) ^ 0 * (u * ‖x‖) * (u * ‖x‖))) * (1 / √(1 + (u * ‖x‖) ^ 0 * (u * ‖x‖) * (u * ‖x‖)))) = u * ‖x‖ / √(1 + (u * ‖x‖) ^ 0 * (u * ‖x‖) * (u * ‖x‖)) * ((1 / √(1 + (u * ‖x‖) ^ 0 * (u * ‖x‖) * (u * ‖x‖))) ^ p * (1 / √(1 + (u * ‖x‖) ^ 0 * (u * ‖x‖) * (u * ‖x‖)))) / ‖x‖
  field

/-- All the copies of a power add up to a multiple of `1 / ‖x‖`. We substitute `tan θ = u * ‖x‖`. -/
theorem band_height_pow (hx : x ≠ 0) (p : ℕ) :
    IntegrableOn (fun u : ℝ => height (u • x) ^ (p + 2)) (Ioi 0) ∧
      ∫ u : ℝ in Ioi 0, height (u • x) ^ (p + 2) = (∫ θ in 0..π / 2, cos θ ^ p) / ‖x‖ := by
  have outer (θ) := ((continuous_cos.fun_pow p).integral_hasStrictDerivAt 0 θ).hasDerivAt
  --> outer : ∀ (θ : ℝ), HasDerivAt (fun u => ∫ (x : ℝ) in 0..u, cos x ^ p) (cos θ ^ p) θ
  have slope (u : ℝ) (_ : u ∈ Ici 0) : HasDerivAt _ (height (u • x) ^ (p + 2)) u :=
    (((outer _).comp u (hasDerivAt_mul_const ‖x‖).arctan).div_const ‖x‖).congr_deriv <| by
      --> u : ℝ;  x✝ : u ∈ Ici 0
      --> ⊢ cos (arctan (u * ‖x‖)) ^ p * (1 / (1 + (u * ‖x‖) ^ 2) * ‖x‖) / ‖x‖ = height (u • x) ^ (p + 2)
      rw [height_smul, pow_add, cos_sq_arctan]
      --> ⊢ … = cos (arctan (u * ‖x‖)) ^ p * (1 / (1 + (u * ‖x‖) ^ 2))
      field
  --> slope : ∀ u ∈ Ici 0, HasDerivAt (fun x_2 => ((fun u => ∫ (x : ℝ) in 0..u, cos x ^ p) ∘ fun x_3 => arctan (x_3 * ‖x‖)) x_2 / ‖x‖) (height (u • x) ^ (p + 2)) u
  have pos (u : ℝ) (_ : u ∈ Ioi 0) := (pow_pos (height_pos (u • x)) (p + 2)).le
  --> pos : ∀ u ∈ Ioi 0, 0 ≤ height (u • x) ^ (p + 2)
  have lim := ((outer _).continuousAt.tendsto.comp (tendsto_arctan_mul_norm hx)).div_const ‖x‖
  --> lim : Tendsto (fun a => ((fun u => ∫ (x : ℝ) in 0..u, cos x ^ p) ∘ fun u => arctan (u * ‖x‖)) a / ‖x‖) atTop (𝓝 ((∫ (x : ℝ) in 0..π / 2, cos x ^ p) / ‖x‖))
  exact ⟨integrableOn_Ioi_deriv_of_nonneg' slope pos lim,
    by simpa using integral_Ioi_of_hasDerivAt_of_nonneg' slope pos lim⟩

end Jellium.Pairs

end Pairs.Screen

section Pairs.Jets

/-! # Higher derivatives

Derivatives commute, so a *jet* of a function depends only on a multiset of directions. We need the
jets of two unbounded functions: `log ψ`, and `√(1 + ‖x‖ ^ 2)`, whose gradient points along `x`.
But their gradients are observables, which is enough.

If the first axis points along `x`, then the jets of a radial function at `x` are simple. The other
axes must occur in pairs, and each pair acts as `∂ / r ∂r`. -/

open Finset
open scoped ContDiff RealInnerProductSpace

namespace Jellium.Pairs

open Ground Obs

noncomputable section

section Normed

variable {E F : Type*} [NormedAddCommGroup E] [NormedSpace ℝ E] [NormedAddCommGroup F]
  [NormedSpace ℝ F]

/-- A smooth function of an observable. -/
def compose (g : ℝ → ℝ) (smooth : ContDiff ℝ ∞ g) (f : Obs E ℝ) : Obs E ℝ :=
  ⟨g ∘ f, fun k => by
    --> ⊢ IsTameTo k fun x => g ∘ ⇑f
    induction k generalizing g with
    | zero =>
      --> ⊢ IsTameTo 0 fun x => g ∘ ⇑f
      obtain ⟨B, -, le⟩ := f.bounded
      --> B : ℝ;  le : ∀ (x : E), ‖f x‖ ≤ B
      obtain ⟨C, h⟩ :=
        (isCompact_closedBall 0 B).exists_bound_of_continuousOn smooth.continuous.continuousOn
      --> C : ℝ;  h : ∀ x ∈ Metric.closedBall 0 B, ‖g x‖ ≤ C
      exact ⟨C, fun _ x => h _ (mem_closedBall_zero_iff.2 (le x))⟩
    | succ k ih =>
      --> ih : ∀ (g : ℝ → ℝ), ContDiff ℝ ∞ g → IsTameTo k fun x => g ∘ ⇑f  ⊢ IsTameTo (k + 1) fun x => g ∘ ⇑f
      obtain ⟨diff, next⟩ := contDiff_infty_iff_deriv.1 smooth
      --> diff : Differentiable ℝ g;  next : ContDiff ℝ ∞ (deriv g)
      exact (ih g smooth).succ (fun _ x => (diff _).hasDerivAt.comp_hasFDerivAt x
        (f.differentiable x).hasFDerivAt) fun y => (ih _ next).mul ((∂[y] f).isTame _ k)⟩

@[simp] theorem compose_apply (g : ℝ → ℝ) (smooth : ContDiff ℝ ∞ g) (f : Obs E ℝ) (x : E) :
    compose g smooth f x = g (f x) := rfl

theorem deriv_compose (g : ℝ → ℝ) (smooth : ContDiff ℝ ∞ g) (f : Obs E ℝ) (x y : E) :
    ∂[y] (compose g smooth f) x = deriv g (f x) * ∂[y] f x :=
  congr($(((smooth.differentiable (by simp) _).hasDerivAt.comp_hasFDerivAt x
    (f.differentiable x).hasFDerivAt).fderiv) y)

variable (E) in
/-- A function whose gradient is an observable. -/
structure Slope where
  /-- If the function is unbounded, then this means nothing. -/
  value : Obs E ℝ
  /-- The derivative along each direction. -/
  along : E →ₗ[ℝ] Obs E ℝ
  curl (y z : E) : ∂[y] (along z) = ∂[z] (along y)

namespace Slope

variable [FiniteDimensional ℝ E] [FiniteDimensional ℝ F] (φ : Slope E) (f : Obs E ℝ) (y : E)
  (M : Multiset E)

/-- An observable, with its own gradient. -/
@[simps] def of : Slope E where
  value := f
  along.toFun y := ∂[y] f
  along.map_add' y z := by ext; /-> ⊢ (∂[y + z] f) x✝ = (∂[y] f + ∂[z] f) x✝ -/ simp [deriv_apply]
  along.map_smul' c y := by ext; /-> ⊢ (∂[c • y] f) x✝ = ((RingHom.id ℝ) c • ∂[y] f) x✝ -/ simp [deriv_apply]
  curl y z := f.deriv_comm y z

instance : LeftCommutative fun y (φ : Slope E) => of (φ.along y) :=
  ⟨fun y z φ => congrArg of (φ.curl y z)⟩

/-- The derivative along all the directions in `M`. -/
def jet : Obs E ℝ := (M.foldr (fun y φ => of (φ.along y)) φ).value

@[simp] theorem jet_zero : φ.jet 0 = φ.value := rfl

@[simp] theorem jet_singleton : φ.jet {y} = φ.along y := rfl

theorem jet_cons : φ.jet (y ::ₘ M) = (of (φ.along y)).jet M := by
  rw [← Multiset.singleton_add, add_comm, jet, Multiset.foldr_add]
  --> ⊢ (Multiset.foldr (fun y φ => of (φ.along y)) (Multiset.foldr (fun y φ => of (φ.along y)) φ {y}) M).value = (of (φ.along y)).jet M
  rfl

theorem isLinearMap_jet : IsLinearMap ℝ fun y => φ.jet (y ::ₘ M) := by
  simpa [jet] using LinearMap.isLinear _

variable {φ M} in
theorem deriv_jet (h : M = 0 → ∂[y] φ.value = φ.along y) : ∂[y] (φ.jet M) = φ.jet (y ::ₘ M) := by
  induction M using Multiset.induction <;> simp_all [jet]

@[simp] theorem jet_of_cons : (of f).jet (y ::ₘ M) = ∂[y] ((of f).jet M) :=
  (deriv_jet y fun _ => rfl).symm

theorem jet_pull (L : F →L[ℝ] E) (M : Multiset F) :
    (of (pull L y f)).jet M = pull L y ((of f).jet (M.map L)) := by
  induction M using Multiset.induction <;> simp [*]

omit [FiniteDimensional ℝ E] in
theorem deriv_smul_left (c : ℝ) : ∂[c • y] f = c • ∂[y] f := by ext; /-> ⊢ (∂[c • y] f) x✝ = (c • ∂[y] f) x✝ -/ simp [deriv_apply]

theorem jet_map_smul {ι : Type*} (c : ι → ℝ) (y : ι → E) (M : Multiset ι) :
    φ.jet (M.map fun i => c i • y i) = (M.map c).prod • φ.jet (M.map y) := by
  induction M using Multiset.induction generalizing φ with
  --> ⊢ φ.jet (Multiset.map (fun i => c i • y i) 0) = (Multiset.map c 0).prod • φ.jet (Multiset.map y 0)
  | empty => simp
  | cons i M ih =>
    --> i : ι
    --> ih : ∀ (φ : Slope E), φ.jet (Multiset.map (fun i => c i • y i) M) = (Multiset.map c M).prod • φ.jet (Multiset.map y M)
    --> ⊢ φ.jet (Multiset.map (fun i => c i • y i) (i ::ₘ M)) = (Multiset.map c (i ::ₘ M)).prod • φ.jet (Multiset.map y (i ::ₘ M))
    simp only [Multiset.map_cons, (φ.isLinearMap_jet _).map_smul]
    --> ⊢ c i • φ.jet (y i ::ₘ Multiset.map (fun i => c i • y i) M) = (c i ::ₘ Multiset.map c M).prod • φ.jet (y i ::ₘ Multiset.map y M)
    simp only [jet_cons, ih, Multiset.prod_cons, mul_smul]

end Slope

end Normed

/-! ## Radial functions -/

variable {E : Type*} [NormedAddCommGroup E] [InnerProductSpace ℝ E]

theorem deriv_inner_mul {f g h : Obs E ℝ} {y : E} (eq : ∀ x, g x = ⟪y, x⟫ * f x + h x) (z x : E) :
    ∂[z] g x = ⟪y, x⟫ * ∂[z] f x + ⟪y, z⟫ * f x + ∂[z] h x := by
  rw [deriv_apply, ((((innerSL ℝ y).hasFDerivAt.mul (f.differentiable x).hasFDerivAt).add
    (h.differentiable x).hasFDerivAt).congr_of_eventuallyEq (.of_forall eq)).fderiv]
  --> ⊢ (((innerSL ℝ) y) x • fderiv ℝ (⇑f) x + f x • (innerSL ℝ) y + fderiv ℝ (⇑h) x) z = …
  simp [deriv_apply, mul_comm]

/-- A radial function, in terms of `c = height x`. -/
@[ext] structure Radial where
  /-- If the function is unbounded, then this means nothing. -/
  value : ℝ → ℝ
  /-- The gradient is this multiple of the bounded vector `c • x`. -/
  rise : ℝ → ℝ
  smooth_value : ContDiff ℝ ∞ value := by fun_prop
  smooth_rise : ContDiff ℝ ∞ rise := by fun_prop

namespace Radial

variable (F : Radial) (m : ℕ) (x y : E)

/-- Its value has that gradient. -/
def IsBounded : Prop := ∀ c, F.rise c = -c ^ 2 * deriv F.value c

/-- Any smooth function of `c`. -/
def of (g : ℝ → ℝ) (smooth : ContDiff ℝ ∞ g := by fun_prop) : Radial :=
  ⟨g, fun c => -c ^ 2 * deriv g c, smooth, by fun_prop⟩

/-- The result of applying `∂ / r ∂r`. -/
def next : Radial := of (fun c => c * F.rise c) (contDiff_id.mul F.smooth_rise)

/-- The function on space. -/
def obs : Obs E ℝ := compose F.value F.smooth_value height

@[simp] theorem obs_apply : F.obs x = F.value (height x) := rfl

theorem obs_neg : F.obs (-x) = F.obs x := by simp [height_apply]

variable {F} in
theorem IsBounded.deriv_obs (h : F.IsBounded) : ∂[y] F.obs x = ⟪y, x⟫ * F.next.obs x := by
  simp [obs, deriv_compose, deriv_height, bearing_apply, next, of, h _]
  --> ⊢ deriv F.value (height x) * (height x ^ 2 * (⟪y, x⟫ * height x)) = ⟪y, x⟫ * (height x * (height x ^ 2 * deriv F.value (height x)))
  ring

theorem isBounded_next : F.next.IsBounded := fun _ => rfl

/-- The function on space, with its gradient. -/
def slope : Slope E where
  value := F.obs
  along.toFun y := bearing y * compose F.rise F.smooth_rise height
  along.map_add' y z := by ext; /-> ⊢ (bearing (y + z) * compose F.rise ⋯ height) x✝ = (bearing y * compose F.rise ⋯ height + bearing z * compose F.rise ⋯ height) x✝ -/ simp [bearing_apply, inner_add_left, add_mul]
  along.map_smul' c y := by ext; /-> ⊢ (bearing (c • y) * compose F.rise ⋯ height) x✝ = ((RingHom.id ℝ) c • (bearing y * compose F.rise ⋯ height)) x✝ -/ simp [bearing_apply, inner_smul_left, mul_assoc]
  curl y z := Obs.ext fun x => by
    --> ⊢ (∂[y] ({ toFun := fun y => bearing y * compose F.rise ⋯ height, map_add' := ⋯, map_smul' := ⋯ } z)) x = (∂[z] ({ toFun := fun y => bearing y * compose F.rise ⋯ height, map_add' := ⋯, map_smul' := ⋯ } y)) x
    have eq (y : E) := deriv_inner_mul (g := bearing y * compose F.rise F.smooth_rise height)
      (f := F.next.obs) (h := 0) (y := y) fun x => (mul_assoc ..).trans (add_zero _).symm
    --> eq : ∀ (y z x : E), (∂[z] (bearing y * compose F.rise ⋯ height)) x = ⟪y, x⟫ * (∂[z] F.next.obs) x + ⟪y, z⟫ * F.next.obs x + (∂[z] 0) x
    simp only [LinearMap.coe_mk, AddHom.coe_mk, eq, F.isBounded_next.deriv_obs, map_zero,
      real_inner_comm y z, mul_left_comm]

theorem along_apply : F.slope.along y x = ⟪y, x⟫ * F.next.obs x := mul_assoc ..

variable [FiniteDimensional ℝ E]

variable {F} in
theorem IsBounded.slope_eq (h : F.IsBounded) : F.slope = .of (F.obs (E := E)) := by
  refine (Slope.mk.injEq ..).mpr ⟨rfl, LinearMap.ext fun y => Obs.ext fun x => ?_⟩
  --> y x : E
  --> ⊢ ({ toFun := fun y => bearing y * compose F.rise ⋯ height, map_add' := ⋯, map_smul' := ⋯ } y) x = ({ toFun := fun y => ∂[y] F.obs, map_add' := ⋯, map_smul' := ⋯ } y) x
  exact (F.along_apply x y).trans (h.deriv_obs x y).symm

/-- A radial function is even. -/
theorem jet_neg (M : Multiset E) : F.slope.jet (M.map (-·)) (-x) = F.slope.jet M x := by
  induction M using Multiset.induction with
  --> ⊢ (F.slope.jet (Multiset.map (fun x => -x) 0)) (-x) = (F.slope.jet 0) x
  | empty => exact F.obs_neg x
  | cons y M =>
    --> y : E;  a✝ : (F.slope.jet (Multiset.map (fun x => -x) M)) (-x) = (F.slope.jet M) x
    --> ⊢ (F.slope.jet (Multiset.map (fun x => -x) (y ::ₘ M))) (-x) = (F.slope.jet (y ::ₘ M)) x
    have : F.slope.along y = pull (-.id ℝ E) 0 (F.slope.along (-y)) := by
      ext; /-> ⊢ (F.slope.along y) x✝ = ((pull (-ContinuousLinearMap.id ℝ E) 0) (F.slope.along (-y))) x✝ -/ simp [along_apply, obs_neg, -obs_apply]
    rw [Multiset.map_cons, Slope.jet_cons, Slope.jet_cons, this, Slope.jet_pull]
    --> ⊢ ((Slope.of (F.slope.along (-y))).jet (Multiset.map (fun x => -x) M)) (-x) = ((pull (-ContinuousLinearMap.id ℝ E) 0) ((Slope.of (F.slope.along (-y))).jet (Multiset.map (⇑(-ContinuousLinearMap.id ℝ E)) M))) x
    simp

/-- Leibniz's rule for the product of a coordinate and `F.next`. -/
theorem jet_cons {ι : Type*} [DecidableEq ι] {e : ι → E} (he : Orthonormal ℝ e) (a : ι)
    (M : Multiset ι) : F.slope.jet ((a ::ₘ M).map e) x = ⟪e a, x⟫ * F.next.slope.jet (M.map e) x +
      ((M.count a : ℝ) • F.next.slope.jet ((M.erase a).map e)) x := by
  rw [Multiset.map_cons, Slope.jet_cons, F.isBounded_next.slope_eq]
  --> ⊢ ((Slope.of (F.slope.along (e a))).jet (Multiset.map e M)) x = ⟪e a, x⟫ * ((Slope.of F.next.obs).jet (Multiset.map e M)) x + (↑(Multiset.count a M) • (Slope.of F.next.obs).jet (Multiset.map e (M.erase a))) x
  induction M using Multiset.induction generalizing x with
  --> ⊢ (… (Multiset.map e 0)) x = ⟪e a, x⟫ * ((Slope.of F.next.obs).jet (Multiset.map e 0)) x + (↑(Multiset.count a 0) • (Slope.of F.next.obs).jet (Multiset.map e (Multiset.erase 0 a))) x
  | empty => simp [along_apply]
  | cons b M ih =>
    --> b : ι
    --> ih : ∀ (x : E), ((Slope.of (F.slope.along (e a))).jet (Multiset.map e M)) x = ⟪e a, x⟫ * ((Slope.of F.next.obs).jet (Multiset.map e M)) x + (↑(Multiset.count a M) • (Slope.of F.next.obs).jet (Multiset.map e (M.erase a))) x
    --> ⊢ (… (Multiset.map e (b ::ₘ M))) x = ⟪e a, x⟫ * ((Slope.of F.next.obs).jet (Multiset.map e (b ::ₘ M))) x + (↑(Multiset.count a (b ::ₘ M)) • (Slope.of F.next.obs).jet (Multiset.map e ((b ::ₘ M).erase a))) x
    rw [Multiset.map_cons, Slope.jet_of_cons, deriv_inner_mul ih, orthonormal_iff_ite.1 he]
    --> ⊢ ⟪e a, x⟫ * (∂[e b] ((Slope.of F.next.obs).jet (Multiset.map e M))) x + (if a = b then 1 else 0) * ((Slope.of F.next.obs).jet (Multiset.map e M)) x + (∂[e b] (↑(Multiset.count a M) • (Slope.of F.next.obs).jet (Multiset.map e (M.erase a)))) x = ⟪e a, x⟫ * ((Slope.of F.next.obs).jet (e b ::ₘ Multiset.map e M)) x + …
    obtain rfl | ne := eq_or_ne a b
    --> ⊢ ⟪e a, x⟫ * (∂[e a] …) x + (if a = a then 1 else 0) * … + (∂[e a] …) x = ⟪e a, x⟫ * ((Slope.of F.next.obs).jet (e a ::ₘ Multiset.map e M)) x + (↑(Multiset.count a (a ::ₘ M)) • (Slope.of F.next.obs).jet (Multiset.map e ((a ::ₘ M).erase a))) x
    · by_cases mem : a ∈ M
      --> mem : a ∈ M
      · obtain ⟨M, rfl⟩ := M.exists_cons_of_mem mem
        --> ih : ∀ (x : E), (… (Multiset.map e (a ::ₘ M))) x = ⟪e a, x⟫ * ((Slope.of F.next.obs).jet (Multiset.map e (a ::ₘ M))) x + (↑(Multiset.count a (a ::ₘ M)) • (Slope.of F.next.obs).jet (Multiset.map e ((a ::ₘ M).erase a))) x
        --> mem : a ∈ a ::ₘ M
        --> ⊢ ⟪e a, x⟫ * (∂[e a] ((Slope.of F.next.obs).jet (Multiset.map e (a ::ₘ M)))) x + (if a = a then 1 else 0) * ((Slope.of F.next.obs).jet (Multiset.map e (a ::ₘ M))) x + (∂[e a] …) x = ⟪e a, x⟫ * ((Slope.of F.next.obs).jet (e a ::ₘ Multiset.map e (a ::ₘ M))) x + (↑(Multiset.count a (a ::ₘ a ::ₘ M)) • (Slope.of F.next.obs).jet (Multiset.map e ((a ::ₘ a ::ₘ M).erase a))) x
        simp
        ring
      --> mem : a ∉ M
      · simp [mem]
    --> ne : a ≠ b
    · simp [ne, ne.symm]

/-- The result of applying `∂ / ∂r` so many times, at the distance `r`. -/
def axial (r : ℝ) : Radial → ℕ → ℝ
  | F, 0 => F.value (height r)
  | F, n + 1 => r * axial r F.next n + n * axial r F.next (n - 1)

/-- The result of `∂ / r ∂r` applied `m` times, and then `∂ / ∂r` applied `n` times. -/
abbrev profile (n m : ℕ) (r : ℝ) : ℝ := (next^[m] F).axial r n

end Radial

/-- The number of ways to pair up `n` things. -/
def pairings : ℕ → ℕ
  | 0 => 1
  | n + 1 => n * pairings (n - 1)

variable {d : ℕ} [NeZero d]

/-- The number of ways to pair up equal axes, apart from the first one. -/
def ways (M : Multiset (Fin d)) : ℕ := ∏ a, if a = 0 then 1 else pairings (M.count a)

/-- The number of those pairs. -/
def across (M : Multiset (Fin d)) : ℕ := ∑ a, if a = 0 then 0 else M.count a / 2

theorem ways_cons {a : Fin d} (M : Multiset (Fin d)) :
    ways (a ::ₘ M) = if a = 0 then ways M else M.count a * ways (M.erase a) := by
  split_ifs with h
  --> h : a = 0  ⊢ ways (a ::ₘ M) = ways M
  · simp +contextual [ways, h]
  --> h : ¬a = 0  ⊢ ways (a ::ₘ M) = Multiset.count a M * ways (M.erase a)
  simp only [ways, Fintype.prod_eq_mul_prod_compl a, ← mul_assoc]
  --> ⊢ ((if a = 0 then 1 else pairings (Multiset.count a (a ::ₘ M))) * ∏ a_1 ∈ {a}ᶜ, if a_1 = 0 then 1 else pairings (Multiset.count a_1 (a ::ₘ M))) = (Multiset.count a M * if a = 0 then 1 else pairings (Multiset.count a (M.erase a))) * ∏ a_1 ∈ {a}ᶜ, if a_1 = 0 then 1 else pairings (Multiset.count a_1 (M.erase a))
  congr 1
  --> ⊢ … = Multiset.count a M * …
  exacts [by simp [h, pairings], prod_congr rfl (by simp +contextual)]

theorem across_cons_zero (M : Multiset (Fin d)) : across (0 ::ₘ M) = across M := by
  simp +contextual [across]

theorem across_cons_cons {a : Fin d} (h : a ≠ 0) (M : Multiset (Fin d)) :
    across (a ::ₘ a ::ₘ M) = across M + 1 := by
  simp only [across, Fintype.sum_eq_add_sum_compl a, add_right_comm _ _ 1]
  --> ⊢ ((if a = 0 then 0 else Multiset.count a (a ::ₘ a ::ₘ M) / 2) + ∑ a_1 ∈ {a}ᶜ, if a_1 = 0 then 0 else Multiset.count a_1 (a ::ₘ a ::ₘ M) / 2) = (if a = 0 then 0 else Multiset.count a M / 2) + 1 + ∑ a ∈ {a}ᶜ, if a = 0 then 0 else Multiset.count a M / 2
  congr 1
  --> ⊢ (if a = 0 then 0 else Multiset.count a (a ::ₘ a ::ₘ M) / 2) = (if a = 0 then 0 else Multiset.count a M / 2) + 1
  exacts [by simp [h, add_assoc], sum_congr rfl (by simp +contextual)]

/-- **The jets of a radial function on the first axis.** -/
theorem Radial.jet_axis [FiniteDimensional ℝ E] {e : Fin d → E} (he : Orthonormal ℝ e) (F : Radial)
    (r : ℝ) (M : Multiset (Fin d)) :
    F.slope.jet (M.map e) (r • e 0) = ways M * F.profile (M.count 0) (across M) r := by
  unfold profile
  --> ⊢ (F.slope.jet (Multiset.map e M)) (r • e 0) = ↑(ways M) * axial r (next^[across M] F) (Multiset.count 0 M)
  induction M using Multiset.strongInductionOn generalizing F with | _ M ih
  --> ih : ∀ t < M, ∀ (F : Radial), (F.slope.jet (Multiset.map e t)) (r • e 0) = ↑(ways t) * axial r (next^[across t] F) (Multiset.count 0 t)
  induction M using Multiset.induction with
  --> ih : ∀ t < 0, ∀ (F : Radial), (F.slope.jet (Multiset.map e t)) (r • e 0) = ↑(ways t) * axial r (next^[across t] F) (Multiset.count 0 t)
  --> ⊢ (F.slope.jet (Multiset.map e 0)) (r • e 0) = ↑(ways 0) * axial r (next^[across 0] F) (Multiset.count 0 0)
  | empty => simp [ways, across, pairings, axial, slope, height_apply, norm_smul, he.1]
  | cons a M _ =>
    --> a : Fin d
    --> a✝ : (∀ t < M, ∀ (F : Radial), (F.slope.jet (Multiset.map e t)) (r • e 0) = ↑(ways t) * axial r (next^[across t] F) (Multiset.count 0 t)) → (F.slope.jet (Multiset.map e M)) (r • e 0) = ↑(ways M) * axial r (next^[across M] F) (Multiset.count 0 M)
    --> ih : ∀ t < a ::ₘ M, …
    --> ⊢ (F.slope.jet (Multiset.map e (a ::ₘ M))) (r • e 0) = ↑(ways (a ::ₘ M)) * axial r (next^[across (a ::ₘ M)] F) (Multiset.count 0 (a ::ₘ M))
    have less := M.lt_cons_self a
    --> less : M < a ::ₘ M
    rw [jet_cons _ _ he, smul_apply, ih M less, ih _ ((M.erase_le a).trans_lt less),
      inner_smul_right, orthonormal_iff_ite.1 he, ways_cons]
    --> ⊢ (r * if a = 0 then 1 else 0) * (↑(ways M) * axial r (next^[across M] F.next) (Multiset.count 0 M)) + ↑(Multiset.count a M) • (↑(ways (M.erase a)) * axial r (next^[across (M.erase a)] F.next) (Multiset.count 0 (M.erase a))) = ↑(if a = 0 then ways M else Multiset.count a M * ways (M.erase a)) * …
    have comm (m) := Function.Commute.iterate_self next m F
    --> comm : ∀ (m : ℕ), next^[m] F.next = (next^[m] F).next
    by_cases mem : a ∈ M
    --> mem : a ∈ M
    · obtain ⟨M, rfl⟩ := M.exists_cons_of_mem mem
      --> a✝ : (∀ t < a ::ₘ M, …) → (F.slope.jet (Multiset.map e (a ::ₘ M))) (r • e 0) = ↑(ways (a ::ₘ M)) * axial r (next^[across (a ::ₘ M)] F) (Multiset.count 0 (a ::ₘ M))
      --> ih : ∀ t < a ::ₘ a ::ₘ M, …;  less : a ::ₘ M < a ::ₘ a ::ₘ M;  mem : a ∈ a ::ₘ M  ⊢ (long)
      obtain rfl | ne := eq_or_ne a 0
      --> a✝ : (∀ t < 0 ::ₘ M, …) → (F.slope.jet (Multiset.map e (0 ::ₘ M))) (r • e 0) = ↑(ways (0 ::ₘ M)) * axial r (next^[across (0 ::ₘ M)] F) (Multiset.count 0 (0 ::ₘ M))
      --> ih : ∀ t < 0 ::ₘ 0 ::ₘ M, …;  less : 0 ::ₘ M < 0 ::ₘ 0 ::ₘ M;  mem : 0 ∈ 0 ::ₘ M  ⊢ (long)
      · simp [axial, comm, across_cons_zero, ways_cons]
        ring
      --> ne : a ≠ 0  ⊢ (long)
      · simp [ne, ne.symm, across_cons_cons, mul_assoc]
    --> mem : a ∉ M
    · obtain rfl | ne := eq_or_ne a 0 <;> simp [axial, across_cons_zero, mul_left_comm, *]

end

end Jellium.Pairs

end Pairs.Jets

section Pairs.Fluid

/-! # A fluid with a short-ranged repulsion

We want to show that `N` particles between soft walls have an energy of at least `μ * N`, less a
constant. In the smallest counterexample, removing a particle can't gain more than `μ`. Nor can a
random jump gain anything. A mixture of the two limits how many close neighbours a particle has,
even when a square weights the mean. That in turn bounds the derivatives of the force on it. -/

open Finset MeasureTheory

namespace Jellium.Pairs

open Ground Obs

noncomputable section

variable {d N : ℕ} {V U χ : Obs (Point d) ℝ} {μ C δ E : ℝ}

/-- A function of the position of particle `i`. -/
abbrev on (i : Fin N) : Obs (Point d) ℝ →ₐ[ℝ] Obs (Config d N) ℝ := pull (.proj i) 0

/-- The energy of particle `i`, for the interaction `V` and the wall `U`. -/
def share (V U : Obs (Point d) ℝ) (i : Fin N) : Obs (Config d N) ℝ :=
  ∑ j ∈ {i}ᶜ, between i j V + on i U

/-- The potential energy of all the particles. -/
def potential (N : ℕ) (V U : Obs (Point d) ℝ) : Obs (Config d N) ℝ :=
  ∑ i, share ((2⁻¹ : ℝ) • V) U i

theorem potential_apply (x : Config d N) :
    potential N V U x = (∑ i, ∑ j, V (x i - x j) - N * V 0) / 2 + ∑ i, U (x i) := by
  simp [potential, share, compl_singleton, sum_add_distrib, ← mul_sum]
  --> ⊢ 2⁻¹ * ∑ i, ∑ i_1, V (x i - x i_1) - ↑N * (2⁻¹ * V 0) = (∑ i, ∑ j, V (x i - x j) - ↑N * V 0) / 2
  ring

theorem potential_eq_add : potential N V U = potential N V 0 + ∑ i, on i U := by
  simp [potential, share, sum_add_distrib]

/-- Forgets particle `i`. -/
abbrev without (i : Fin (N + 1)) : Config d (N + 1) →L[ℝ] Config d N :=
  .pi fun j => .proj (i.succAbove j)

theorem without_single (i : Fin (N + 1)) (y : Point d) : without i (Pi.single i y) = 0 := by
  ext1; /-> x✝ : Fin N  ⊢ (without i) (Pi.single i y) x✝ = 0 x✝ -/ simp

/-- The potential energy is that of the others, plus the share of particle `i`. -/
theorem potential_succ (even : ∀ r, V (-r) = V r) (i : Fin (N + 1)) :
    potential (N + 1) V U = pull (without i) 0 (potential N V U) + share V U i := by
  ext x
  --> x : Config d (N + 1)
  --> ⊢ (potential (N + 1) V U) x = ((pull (without i) 0) (potential N V U) + share V U i) x
  have symm (j) : V (x j - x i) = V (x i - x j) := by rw [← even, neg_sub]
  simp [potential_apply, share, compl_singleton, Fin.sum_univ_succAbove _ i, sum_add_distrib, symm]
  --> ⊢ (V 0 + ∑ i_1, V (x i - x (i.succAbove i_1)) + (∑ i_1, V (x i - x (i.succAbove i_1)) + ∑ x_1, ∑ i_1, V (x (i.succAbove x_1) - x (i.succAbove i_1))) - (↑N + 1) * V 0) / 2 + (U (x i) + ∑ i_1, U (x (i.succAbove i_1))) = (∑ x_1, ∑ i_1, V (x (i.succAbove x_1) - x (i.succAbove i_1)) - ↑N * V 0) / 2 + ∑ i_1, U (x (i.succAbove i_1)) + (∑ i_1, V (x i - x (i.succAbove i_1)) + U (x i))
  ring

theorem deriv_share (i : Fin N) (y : Point d) :
    ∂[Pi.single i y] (share V U i) = share (∂[y] V) (∂[y] U) i := by
  simp only [share, map_add, map_sum]
  --> ⊢ ∑ x ∈ {i}ᶜ, ∂[Pi.single i y] ((between i x) V) + ∂[Pi.single i y] ((on i) U) = ∑ j ∈ {i}ᶜ, (between i j) (∂[y] V) + (on i) (∂[y] U)
  congr! 2 <;> simp_all [between]

/-- The force on a particle. -/
theorem deriv_potential (even : ∀ r, V (-r) = V r) (i : Fin N) (y : Point d) :
    ∂[Pi.single i y] (potential N V U) = share (∂[y] V) (∂[y] U) i := by
  obtain ⟨N, rfl⟩ := Nat.exists_eq_add_one.2 i.pos
  --> i : Fin (N + 1)  ⊢ ∂[Pi.single i y] (potential (N + 1) V U) = share (∂[y] V) (∂[y] U) i
  rw [potential_succ even i, map_add, deriv_share, deriv_pull, without_single]
  --> ⊢ (pull (without i) 0) (∂[0] (potential N V U)) + share (∂[y] V) (∂[y] U) i = share (∂[y] V) (∂[y] U) i
  ext; /-> x✝ : Fin (N + 1) → Point d  ⊢ (… + share (∂[y] V) (∂[y] U) i) x✝ = (share (∂[y] V) (∂[y] U) i) x✝ -/ simp [deriv_apply]

/-- A further particle that feels nothing has no energy. -/
theorem hasFloor_without {W : Obs (Config d N) ℝ} (h : HasFloor (axes d N) W E) (i : Fin (N + 1)) :
    HasFloor (axes d (N + 1)) (pull (without i) 0 W) E := by
  obtain ⟨v, h⟩ := h
  --> v : Fin N × Fin d → Obs (Config d N) ℝ
  --> h : ∀ (x : Config d N), E ≤ W x - (bohm (⇑(axes d N)) v) x / 2
  have eq (j y) : without (d := d) i (Pi.single (i.succAbove j) y) = Pi.single j y := by
    ext1; /-> ⊢ (without i) (Pi.single (i.succAbove j) y) x✝ = Pi.single j y x✝ -/ simp [Pi.single_apply]
  refine ⟨fun a => pull (without i) 0 (i.insertNth (α := fun _ => _) 0 (fun j => v (j, a.2)) a.1),
    fun x => ?_⟩
  --> x : Config d (N + 1)
  --> ⊢ E ≤ ((pull (without i) 0) W) x - (bohm ⇑(axes d (N + 1)) fun a => (pull (without i) 0) (i.insertNth 0 (fun j => v (j, a.2)) a.1)) x / 2
  simpa [bohm_apply, Fintype.sum_prod_type, Fin.sum_univ_succAbove _ i, eq,
    -ContinuousLinearMap.coe_pi'] using h (without i x)

variable (V) in
/-- The ground state of some particles with the interaction `V`. -/
structure Fluid where
  /-- The number of particles. -/
  N : ℕ
  /-- The potential that holds them together. -/
  wall : Obs (Point d) ℝ
  /-- The ground state. -/
  state : GroundState (axes d N) (potential N V wall)

namespace Fluid

variable (S : Fluid V)

/-- The energy, including that in the wall. -/
def energy : ℝ := S.state.energy (potential S.N V S.wall)

/-- The energy, apart from that in the wall. -/
def internal : ℝ := S.state.energy (potential S.N V 0)

/-- Removing a particle gains at most `μ`. -/
def IsMinimal (μ : ℝ) : Prop :=
  HasFloor (axes d (S.N - 1)) (potential (S.N - 1) V S.wall) (S.energy - μ)

/-- **It is enough to rule out a smallest counterexample.** -/
theorem hasFloor_of_minimal (hC : 0 ≤ C)
    (h : ∀ S : Fluid V, S.wall = U → S.IsMinimal μ → μ * S.N - C ≤ S.energy) (N : ℕ) :
    HasFloor (axes d N) (potential N V U) (μ * N - C) := by
  induction N with
  --> ⊢ HasFloor (⇑(axes d 0)) (⇑(potential 0 V U)) (μ * ↑0 - C)
  | zero => exact ⟨0, by simpa [potential, bohm]⟩
  | succ N ih =>
    --> ih : HasFloor (⇑(axes d N)) (⇑(potential N V U)) (μ * ↑N - C)
    --> ⊢ HasFloor (⇑(axes d (N + 1))) (⇑(potential (N + 1) V U)) (μ * ↑(N + 1) - C)
    let S : Fluid V := ⟨N + 1, U, Classical.arbitrary _⟩
    refine S.state.hasFloor.mono fun x => sub_le_sub_left ?_ _
    --> x : Config d S.N  ⊢ μ * ↑(N + 1) - C ≤ S.state.energy (potential S.N V S.wall)
    refine (le_total _ S.energy).elim id fun low => h S rfl (ih.mono fun x => sub_le_sub_left ?_ _)
    --> low : S.energy ≤ μ * ↑(N + 1) - C;  x : Config d N  ⊢ S.energy - μ ≤ μ * ↑N - C
    grind

/-! ## Crowding -/

/-- Twice the excitation energy of the state `f ψ`, less twice what particle `i` gains in it by
losing the repulsion `χ` at the price `C`. It is written as a bilinear form. -/
def room (χ : Obs (Point d) ℝ) (C : ℝ) (i : Fin S.N) (f g : Obs (Config d S.N) ℝ) : ℝ :=
  S.state.mean (∑ a, ∂[axes d S.N a] f * ∂[axes d S.N a] g) +
    2 * (C * S.state.mean (f * g) - ∑ j ∈ {i}ᶜ, S.state.mean (f * g * between i j χ))

/-- Roughly, the sum of `χ` over the neighbours of a particle is at most `C`. -/
def Crowding (χ : Obs (Point d) ℝ) (C : ℝ) : Prop := ∀ i f, 0 ≤ S.room χ C i f f

/-- **The limit on crowding.** With the probability `a`, a particle jumps by a vector that has the
law `p`. Otherwise it is removed. The wall must vary slowly. -/
theorem IsMinimal.crowding {S : Fluid V} (h : S.IsMinimal μ) (even : ∀ r, V (-r) = V r) {a : ℝ}
    (ha : a ∈ Set.Icc 0 1) (p : Measure (Point d)) [IsProbabilityMeasure p]
    (gain : ∀ r, χ r ≤ V r - a * ∫ y, V (r + y) ∂p)
    (price : ∀ r, (1 - a) * μ + a * ∫ y, S.wall (r + y) ∂p ≤ S.wall r + C) : S.Crowding χ C := by
  obtain ⟨N, U, G⟩ := S
  --> N : ℕ;  U : Obs (Point d) ℝ;  G : GroundState (⇑(axes d N)) (potential N V U)
  --> h : { N := N, wall := U, state := G }.IsMinimal μ
  --> price : ∀ (r : Point d), (1 - a) * μ + a * ∫ (y : Point d), { N := N, wall := U, state := G }.wall (r + y) ∂p ≤ { N := N, wall := U, state := G }.wall r + C
  --> ⊢ { N := N, wall := U, state := G }.Crowding χ C
  intro i f
  --> i : Fin { N := N, wall := U, state := G }.N;  f : Obs (Config d { N := N, wall := U, state := G }.N) ℝ
  --> ⊢ 0 ≤ { N := N, wall := U, state := G }.room χ C i f f
  obtain ⟨N, rfl⟩ := Nat.exists_eq_add_one.2 (show 0 < N from i.pos)
  --> G : GroundState (⇑(axes d (N + 1))) (potential (N + 1) V U)
  --> h : { N := N + 1, wall := U, state := G }.IsMinimal μ
  --> price : ∀ (r : Point d), (1 - a) * μ + a * ∫ (y : Point d), { N := N + 1, wall := U, state := G }.wall (r + y) ∂p ≤ { N := N + 1, wall := U, state := G }.wall r + C
  --> i : Fin { N := N + 1, wall := U, state := G }.N
  --> f : Obs (Config d { N := N + 1, wall := U, state := G }.N) ℝ
  --> ⊢ 0 ≤ { N := N + 1, wall := U, state := G }.room χ C i f f
  let W := pull (without i) 0 (potential N V U)
  -- In the state `f ψ`, neither course can gain more than its excitation energy.
  have removal := G.compare (U := W + μ • 1) f
    ((hasFloor_without h i).mono fun x => by simp [energy, W, sub_sub_eq_add_sub])
  --> removal : G.mean (f ^ 2 * (potential (N + 1) V U - (W + μ • 1))) ≤ G.mean (∑ i, ∂[(axes d (N + 1)) i] f ^ 2) / 2
  have jump := G.jump p (move i) f
  --> jump : G.mean (f ^ 2 * (potential (N + 1) V U - (smear p (move i)) (potential (N + 1) V U))) ≤ G.mean (∑ i, ∂[(axes d (N + 1)) i] f ^ 2) / 2
  have still (x) : smear p (move i) W x = W x := by simp [W, smear_apply]
  have moved (x) : smear p (move i) (share V U i) x =
      ∑ j ∈ {i}ᶜ, ∫ y, V (x i - x j + y) ∂p + ∫ y, U (x i + y) ∂p := by
    simp only [share, map_add, map_sum, add_apply, _root_.sum_apply, smear_apply]
    --> ⊢ ∑ i_1 ∈ {i}ᶜ, ∫ (z : Point d), ((between i i_1) V) (x + (move i) z) ∂p + ∫ (z : Point d), ((on i) U) (x + (move i) z) ∂p = …
    congr! 3 <;> simp_all [add_sub_right_comm]
  -- In each configuration, their mixture gains at least the sum of `χ`, less `C`.
  have mixture := G.mean_mono (f := f ^ 2 * (∑ j ∈ {i}ᶜ, between i j χ - C • 1))
    (g := f ^ 2 * (a • (potential _ V U - smear p (move i) (potential _ V U)) +
      (1 - a) • (potential _ V U - (W + μ • 1)))) fun x => by
    --> x : Config d (N + 1)
    --> ⊢ (f ^ 2 * (∑ j ∈ {i}ᶜ, (between i j) χ - C • 1)) x ≤ (f ^ 2 * (a • (potential ….N V U - (smear p (move i)) (potential { N := N + 1, wall := U, state := G }.N V U)) + (1 - a) • (potential (N + 1) V U - (W + μ • 1)))) x
    refine mul_le_mul_of_nonneg_left ?_ (sq_nonneg (f x))
    --> ⊢ ↑(∑ j ∈ {i}ᶜ, (between i j) χ - C • 1) x ≤ ↑(a • (potential { N := N + 1, wall := U, state := G }.N V U - (smear p (move i)) (potential { N := N + 1, wall := U, state := G }.N V U)) + (1 - a) • (potential (N + 1) V U - (W + μ • 1))) x
    have gain := sum_le_sum (s := {i}ᶜ) fun j _ => gain (x i - x j)
    --> gain : ∑ i_1 ∈ {i}ᶜ, χ (x i - x i_1) ≤ ∑ i_1 ∈ {i}ᶜ, (V (x i - x i_1) - a * ∫ (y : Point d), V (x i - x i_1 + y) ∂p)
    change (_ - _ : Obs _ ℝ) x ≤ (_ + _ : Obs _ ℝ) x
    --> ⊢ (∑ j ∈ {i}ᶜ, (between i j) χ - C • 1) x ≤ (a • (potential { N := N + 1, wall := U, state := G }.N V U - (smear p (move i)) (potential { N := N + 1, wall := U, state := G }.N V U)) + (1 - a) • (potential (N + 1) V U - (W + μ • 1))) x
    simp only [show potential _ V U = W + _ from potential_succ even i, map_add, add_apply,
      sub_apply, smul_apply, still, moved]
    --> ⊢ (∑ x ∈ {i}ᶜ, (between i x) χ) x - C • 1 x ≤ a • (W x + (share V U i) x - (W x + (∑ j ∈ {i}ᶜ, ∫ (y : Point d), V (x i - x j + y) ∂p + ∫ (y : Point d), U (x i + y) ∂p))) + (1 - a) • (W x + (share V U i) x - (W x + μ • 1 x))
    simp [share, ← mul_sum] at gain ⊢
    --> gain : ∑ i_1 ∈ {i}ᶜ, χ (x i - x i_1) ≤ ∑ x_1 ∈ {i}ᶜ, V (x i - x x_1) - a * ∑ i_1 ∈ {i}ᶜ, …
    --> ⊢ ∑ x_1 ∈ {i}ᶜ, χ (x i - x x_1) ≤ a * (∑ x_1 ∈ {i}ᶜ, V (x i - x x_1) + U (x i) - …) + (1 - a) * (∑ x_1 ∈ {i}ᶜ, V (x i - x x_1) + U (x i) - μ) + C
    linarith [price (x i)]
  --> mixture : G.mean (f ^ 2 * (∑ j ∈ {i}ᶜ, (between i j) χ - C • 1)) ≤ G.mean (f ^ 2 * (a • (potential { N := N + 1, wall := U, state := G }.N V U - (smear p (move i)) (potential { N := N + 1, wall := U, state := G }.N V U)) + (1 - a) • (potential (N + 1) V U - (W + μ • 1))))
  simp only [mul_add, mul_smul_comm, map_add, map_smul, smul_eq_mul] at mixture
  --> mixture : G.mean (f ^ 2 * (∑ x ∈ {i}ᶜ, (between i x) χ - C • 1)) ≤ a * G.mean (f ^ 2 * (potential (N + 1) V U - (smear p (move i)) (potential (N + 1) V U))) + (1 - a) * G.mean (f ^ 2 * …)
  have := ha.1
  --> this : 0 ≤ a
  have := sub_nonneg.2 ha.2
  --> this : 0 ≤ 1 - a
  grw [removal, jump, mul_sub, map_sub, mul_sum, map_sum, mul_smul_one, map_smul] at mixture
  --> mixture : ∑ x ∈ {i}ᶜ, G.mean (f ^ 2 * (between i x) χ) - C • G.mean (f ^ 2) ≤ a * (G.mean (∑ i, ∂[(axes d (N + 1)) i] f ^ 2) / 2) + (1 - a) * (G.mean (∑ i, ∂[(axes d (N + 1)) i] f ^ 2) / 2)
  simp only [room, ← sq]
  --> ⊢ 0 ≤ G.mean (∑ x, ∂[(axes d (N + 1)) x] f ^ 2) + 2 * (C * G.mean (f ^ 2) - ∑ x ∈ {i}ᶜ, G.mean (f ^ 2 * (between i x) χ))
  linear_combination 2 * mixture

/-- **Schwarz's inequality** bounds the square of a sum over the neighbours by a sum over triples,
and the limit on crowding reduces that to a sum over pairs. -/
theorem Crowding.schwarz {ι : Type*} {S : Fluid V} (crowd : S.Crowding χ C) (pos : ∀ r, 0 ≤ χ r)
    {s : Finset ι} {w : ι → Obs (Point d) ℝ} {h : Obs (Point d) ℝ}
    (le : ∀ r, ∑ a ∈ s, w a r ^ 2 ≤ h r ^ 2 * χ r) (i : Fin S.N) :
    S.state.mean (∑ a ∈ s, (∑ j ∈ {i}ᶜ, between i j (w a)) ^ 2) ≤
      ∑ j ∈ {i}ᶜ, S.state.mean (between i j (C • h ^ 2 + ∑ k, ∂[.single k 1] h ^ 2)) := by
  trans S.state.mean ((∑ j ∈ {i}ᶜ, between i j h ^ 2) * ∑ j ∈ {i}ᶜ, between i j χ)
  --> ⊢ … ≤ S.state.mean ((∑ j ∈ {i}ᶜ, (between i j) h ^ 2) * ∑ j ∈ {i}ᶜ, (between i j) χ)
  · refine S.state.mean_mono fun x => ?_
    --> x : Config d S.N
    --> ⊢ (∑ a ∈ s, (∑ j ∈ {i}ᶜ, (between i j) (w a)) ^ 2) x ≤ ((∑ j ∈ {i}ᶜ, (between i j) h ^ 2) * ∑ j ∈ {i}ᶜ, (between i j) χ) x
    simp only [_root_.sum_apply, pow_apply, mul_apply, between_apply]
    --> ⊢ ∑ x_1 ∈ s, (∑ x_2 ∈ {i}ᶜ, (w x_1) (x i - x x_2)) ^ 2 ≤ (∑ x_1 ∈ {i}ᶜ, h (x i - x x_1) ^ 2) * ∑ x_1 ∈ {i}ᶜ, χ (x i - x x_1)
    refine (sum_le_sum fun a ha => sum_sq_le_sum_mul_sum_of_sq_le_mul _
      (fun j _ => div_nonneg (sq_nonneg (w a (x i - x j))) (pos (x i - x j))) (fun j _ => pos _)
      fun j _ => (div_mul_cancel_of_imp fun zero => ?_).ge).trans ?_
    --> a : ι;  ha : a ∈ s;  j : Fin S.N;  x✝ : j ∈ {i}ᶜ;  zero : χ (x i - x j) = 0
    --> ⊢ (w a) (x i - x j) ^ 2 = 0
    · simpa [zero] using (single_le_sum (fun _ _ => sq_nonneg _) ha).trans (le (x i - x j))
    --> ⊢ ∑ i_1 ∈ s, (∑ i_2 ∈ {i}ᶜ, (w i_1) (x i - x i_2) ^ 2 / χ (x i - x i_2)) * ∑ i_2 ∈ {i}ᶜ, χ (x i - x i_2) ≤ …
    simp only [← sum_mul, sum_comm (s := s), ← sum_div]
    --> ⊢ (∑ x_1 ∈ {i}ᶜ, (∑ i_1 ∈ s, (w i_1) (x i - x x_1) ^ 2) / χ (x i - x x_1)) * ∑ i_1 ∈ {i}ᶜ, χ (x i - x i_1) ≤ (∑ x_1 ∈ {i}ᶜ, h (x i - x x_1) ^ 2) * ∑ i_1 ∈ {i}ᶜ, χ (x i - x i_1)
    gcongr with j
    --> ⊢ 0 ≤ ∑ i_1 ∈ {i}ᶜ, χ (x i - x i_1)
    exacts [sum_nonneg fun j _ => pos _, div_le_of_le_mul₀ (pos _) (sq_nonneg _) (le _)]
  -- For each neighbour `j`, apply the limit on crowding to the state `h (x i - x j) ψ`.
  --> ⊢ S.state.mean ((∑ j ∈ {i}ᶜ, (between i j) h ^ 2) * ∑ j ∈ {i}ᶜ, (between i j) χ) ≤ …
  rw [sum_mul, map_sum]
  --> ⊢ ∑ x ∈ {i}ᶜ, S.state.mean ((between i x) h ^ 2 * ∑ j ∈ {i}ᶜ, (between i j) χ) ≤ …
  refine sum_le_sum fun j hj => ?_
  --> j : Fin S.N;  hj : j ∈ {i}ᶜ  ⊢ S.state.mean ((between i j) h ^ 2 * ∑ j ∈ {i}ᶜ, (between i j) χ) ≤ …
  have ne : j ≠ i := by simpa using hj
  have both : ∑ a, ∂[axes d S.N a] (between i j h) ^ 2 =
      2 * between i j (∑ k, ∂[.single k 1] h ^ 2) := by
    rw [Fintype.sum_prod_type, Fintype.sum_eq_add j i ne fun l ⟨_, _⟩ => ?_] <;>
      simp only [between, deriv_pull] <;> ext <;> simp [deriv_apply, two_mul, *]
  have := crowd i (between i j h)
  --> this : 0 ≤ S.room χ C i ((between i j) h) ((between i j) h)
  simp only [room, ← sq, both, S.state.mean_two_mul] at this
  --> this : 0 ≤ 2 * S.state.mean ((between i j) (∑ k, ∂[EuclideanSpace.single k 1] h ^ 2)) + 2 * (C * S.state.mean ((between i j) h ^ 2) - ∑ x ∈ {i}ᶜ, S.state.mean ((between i j) h ^ 2 * (between i x) χ))
  rw [mul_sum, map_sum, map_add, map_add, map_smul, map_smul, map_pow]
  --> ⊢ ∑ x ∈ {i}ᶜ, S.state.mean ((between i j) h ^ 2 * (between i x) χ) ≤ C • S.state.mean ((between i j) h ^ 2) + S.state.mean ((between i j) (∑ k, ∂[EuclideanSpace.single k 1] h ^ 2))
  linear_combination this / 2

/-! ## What a large box gives -/

/-- The wall's derivatives of the orders from 1 to `n` are at most `δ`. -/
def IsFlat (n : ℕ) (δ : ℝ) : Prop := ∀ M : Multiset (Fin d), M.card ∈ Icc 1 n →
  ∀ r, |(Slope.of S.wall).jet (M.map (.single · 1)) r| ≤ δ

/-- The particles can't avoid each other on the scale of the kernel `ζ`, whatever weights `z` we
give them. Here `Ω` is about their volume, divided by the integral of `ζ`, and `ε` is tiny. -/
def IsPressed (ζ : Obs (Point d) ℝ) (ε Ω : ℝ) : Prop := ∀ z : Fin S.N → Obs (Config d S.N) ℝ,
  S.state.mean (∑ i, (2 * z i - ε • z i ^ 2 - ∑ j, z i * z j * between i j ζ)) ≤ Ω

end Fluid

end

end Jellium.Pairs

end Pairs.Fluid

section Pairs.Box

/-! # From the fluid to the electron gas

We magnify a box with soft walls. Then its forces vanish, and a jump hardly changes the energy in
the wall. All that is left of it is a pressure: the particles must have their share of distant
neighbours. The electron gas has no wall, but a tiny part of its Coulomb energy pays for one of any
height, since that keeps the electrons inside the background. -/

open Filter Finset MeasureTheory Topology
open scoped Pointwise RealInnerProductSpace

namespace Jellium.Pairs

open Ground Obs

variable {d N : ℕ} {V χ : Obs (Point d) ℝ} {μ C P R δ ε v b : ℝ}

/-! ## Magnified walls -/

/-- Stretches the graph of a function by the factor `R`. -/
noncomputable abbrev magnify (R : ℝ) : Obs (Point d) ℝ →ₐ[ℝ] Obs (Point d) ℝ :=
  pull (R⁻¹ • .id ℝ _) 0

/-- A magnified wall has small derivatives. -/
theorem eventually_isFlat (f : Obs (Point d) ℝ) (k : ℕ) (hδ : 0 < δ) :
    ∀ᶠ n : ℕ in atTop, ∀ S : Fluid V, S.wall = magnify n f → S.IsFlat k δ := by
  suffices ∀ᶠ n : ℕ in atTop, ∀ m ∈ Icc 1 k, ∀ (M : Sym (Fin d) m) r,
      |(Slope.of (magnify n f)).jet (M.1.map (.single · 1)) r| ≤ δ from
    this.mono fun n h S eq M hM => eq ▸ h _ hM ⟨M, rfl⟩
  --> ⊢ ∀ᶠ (n : ℕ) in atTop, ∀ m ∈ Icc 1 k, ∀ (M : Sym (Fin d) m) (r : Point d), |((Slope.of ((magnify ↑n) f)).jet (Multiset.map (fun x => EuclideanSpace.single x 1) ↑M)) r| ≤ δ
  refine (eventually_all_finset _).2 fun m hm => eventually_all.2 fun M => ?_
  --> m : ℕ;  hm : m ∈ Icc 1 k;  M : Sym (Fin d) m
  --> ⊢ ∀ᶠ (x : ℕ) in atTop, ∀ (r : Point d), |((Slope.of ((magnify ↑x) f)).jet …) r| ≤ δ
  obtain ⟨C, -, le⟩ := ((Slope.of f).jet (M.1.map (.single · 1))).bounded
  --> C : ℝ
  --> le : ∀ (x : Point d), ‖((Slope.of f).jet (Multiset.map (fun x => EuclideanSpace.single x 1) ↑M)) x‖ ≤ C
  filter_upwards [((tendsto_inv_atTop_nhds_zero_nat.pow m).mul_const C).eventually_le_const
    (u := δ) (by simpa [show m ≠ 0 by grind])] with n small r
  --> n : ℕ;  small : (↑n)⁻¹ ^ m * C ≤ δ;  r : Point d
  --> ⊢ |((Slope.of ((magnify ↑n) f)).jet (Multiset.map (fun x => EuclideanSpace.single x 1) ↑M)) r| ≤ δ
  grw [← small, ← le ((n : ℝ)⁻¹ • r)]
  --> ⊢ … ≤ (↑n)⁻¹ ^ m * ‖((Slope.of f).jet (Multiset.map (fun x => EuclideanSpace.single x 1) ↑M)) ((↑n)⁻¹ • r)‖
  simp [Slope.jet_pull, Slope.jet_map_smul]

/-- Within the range of `w`, a magnified function is nearly constant. -/
theorem eventually_smear (f : Obs (Point d) ℝ) {p : Measure (Point d)} {w : Point d → ℝ}
    (int : Integrable w p) (hδ : 0 < δ) : ∀ᶠ n : ℕ in atTop, ∀ r,
      |∫ y, magnify n f (r + y) * w y ∂p - magnify n f r * ∫ y, w y ∂p| ≤ δ := by
  obtain ⟨B, _, le⟩ := f.bounded
  --> B : ℝ;  left✝ : B > 0;  le : ∀ (x : Point d), ‖f x‖ ≤ B
  obtain ⟨L, _, lipschitz⟩ := (f.isTame Unit).lipschitz
  --> L : ℝ;  left✝ : L ≥ 0;  lipschitz : ∀ (a : Unit) (x y : Point d), ‖f y - f x‖ ≤ L * ‖y - x‖
  have bounded (n : ℕ) (y : Point d) : ‖min (B + B) (L * (‖y‖ / n))‖ ≤ B + B :=
    (abs_of_nonneg (by positivity)).trans_le (min_le_left ..)
  have each (n) := int.norm.bdd_mul (by fun_prop) (.of_forall (bounded n))
  --> each : ∀ (n : ℕ), Integrable (fun x => min (B + B) (L * (‖x‖ / ↑n)) * ‖w x‖) p
  have lim := tendsto_integral_of_dominated_convergence _ (fun n => (each n).1)
    (int.norm.norm.const_mul _)
    (fun n => .of_forall fun y => norm_mul_le_of_le (bounded n y) le_rfl)
    (.of_forall fun y => (tendsto_const_nhds.min
      ((tendsto_const_div_atTop_nhds_zero_nat _).const_mul _)).mul_const _)
  --> lim : Tendsto (fun n => ∫ (a : Point d), min (B + B) (L * (‖a‖ / ↑n)) * ‖w a‖ ∂p) atTop (𝓝 (∫ (a : Point d), min (B + B) (L * 0) * ‖w a‖ ∂p))
  filter_upwards [lim.eventually_le_const (u := δ) (by simpa [show 0 ≤ B + B by positivity])]
    with n small r
  --> n : ℕ;  small : ∫ (a : Point d), min (B + B) (L * (‖a‖ / ↑n)) * ‖w a‖ ∂p ≤ δ;  r : Point d
  grw [← integral_const_mul, ← integral_sub (int.bdd_mul (by fun_prop)
    (.of_forall fun _ => by exact le _)) (int.const_mul _), ← small, ← Real.norm_eq_abs]
  --> ⊢ ‖∫ (a : Point d), ((magnify ↑n) f) (r + a) * w a - ((magnify ↑n) f) r * w a ∂p‖ ≤ ∫ (a : Point d), min (B + B) (L * (‖a‖ / ↑n)) * ‖w a‖ ∂p
  refine norm_integral_le_of_norm_le (each n) (.of_forall fun y => ?_)
  --> y : Point d
  --> ⊢ ‖((magnify ↑n) f) (r + y) * w y - ((magnify ↑n) f) r * w y‖ ≤ min (B + B) (L * (‖y‖ / ↑n)) * ‖w y‖
  rw [← sub_mul]
  --> ⊢ ‖(((magnify ↑n) f) (r + y) - ((magnify ↑n) f) r) * w y‖ ≤ min (B + B) (L * (‖y‖ / ↑n)) * ‖w y‖
  exact norm_mul_le_of_le (le_min (norm_sub_le_of_le (le _) (le _))
    ((lipschitz () _ _).trans (by simp [norm_smul, div_eq_inv_mul]))) le_rfl

/-- There is a smooth window around any compact set, with hardly more volume. -/
theorem exists_window {S : Set (Point d)} (hS : IsCompact S) (lt : volume.real S < v) :
    ∃ φ : Obs (Point d) ℝ, (∀ y, φ y ∈ Set.Icc 0 1) ∧ (∀ y ∈ S, φ y = 1) ∧ Integrable φ ∧
      ∫ y, φ y ≤ v := by
  obtain ⟨U, inside, hU, small⟩ := S.exists_isOpen_lt_of_lt _
    ((ENNReal.lt_ofReal_iff_toReal_lt hS.measure_ne_top).2 lt)
  --> U : Set (Point d);  inside : U ⊇ S;  hU : IsOpen U;  small : volume U < ENNReal.ofReal v
  obtain ⟨_, hO, inside, within, compact⟩ := exists_open_between_and_isCompact_closure hS hU inside
  --> hO : IsOpen w✝;  inside : S ⊆ w✝;  within : closure w✝ ⊆ U;  compact : IsCompact (closure w✝)
  obtain ⟨f, smooth, range, rfl, one⟩ :=
    exists_contDiff_support_eq_eq_one_iff (n := ⊤) hO hS.isClosed inside
  --> f : Point d → ℝ;  smooth : ContDiff ℝ (↑⊤) f;  range : Set.range f ⊆ Set.Icc 0 1
  --> one : ∀ (x : Point d), x ∈ S ↔ f x = 1;  hO : IsOpen (Function.support f)
  --> inside : S ⊆ Function.support f;  within : closure (Function.support f) ⊆ U
  --> compact : IsCompact (closure (Function.support f))
  have total := integral_le_measure (μ := volume) (s := U) (fun y _ => (range ⟨y, rfl⟩).2)
    fun y out => (image_eq_zero_of_notMem_tsupport (mt (@within y) out)).le
  --> total : ENNReal.ofReal (∫ (x : Point d), f x) ≤ volume U
  have tame (k) (g : SchwartzMap (Point d) ℝ) : IsTameTo k fun _ : Unit => g := by
    induction k generalizing g with
    --> ⊢ IsTameTo 0 fun x => ⇑g
    | zero => exact ⟨_, fun _ => g.norm_le_seminorm ℝ⟩
    | succ k ih =>
      --> ih : ∀ (g : SchwartzMap (Point d) ℝ), IsTameTo k fun x => ⇑g  ⊢ IsTameTo (k + 1) fun x => ⇑g
      exact (ih g).succ (fun _ => g.hasFDerivAt) fun y => ih (LineDeriv.lineDerivOp y g)
  --> tame : ∀ (k : ℕ) (g : SchwartzMap (Point d) ℝ), IsTameTo k fun x => ⇑g
  let g := HasCompactSupport.toSchwartzMap compact smooth
  exact ⟨⟨f, (tame · g)⟩, fun y => range ⟨y, rfl⟩, fun y => (one y).1, g.integrable,
    (ENNReal.ofReal_lt_ofReal_iff'.1 (total.trans_lt small)).1.le⟩

/-! ## The pressure -/

/-- A nonnegative integrable function is the density of a finite measure. -/
theorem exists_measure {φ : Point d → ℝ} (int : Integrable φ) (pos : ∀ y, 0 ≤ φ y) :
    ∃ ν : Measure (Point d), IsFiniteMeasure ν ∧ ∀ f : _ → ℝ, ∫ y, f y ∂ν = ∫ y, φ y * f y := by
  refine ⟨_, isFiniteMeasure_withDensity_ofReal int.2, fun f => ?_⟩
  --> f : Point d → ℝ
  --> ⊢ (∫ (y : Point d), f y ∂volume.withDensity fun x => ENNReal.ofReal (φ x)) = ∫ (y : Point d), φ y * f y
  simp [integral_withDensity_eq_integral_toReal_smul₀ int.aemeasurable.ennreal_ofReal, pos]

/-- Onsager's bound, for particles with the charges `z`. -/
theorem sum_chargePotential_le {ζ : Point d → ℝ} (h : IsPositiveType ζ) (ν : Measure (Point d))
    [IsFiniteMeasure ν] (x : Config d N) (z : Fin N → ℝ) :
    ∑ i, z i * (2 * chargePotential ζ ν (x i) - ∑ j, z j * ζ (x i - x j)) ≤ mutualEnergy ζ ν ν := by
  obtain ⟨g, h, pos⟩ := h
  --> g : Point d → ℝ;  h : HasSpectrum ζ g;  pos : ∀ᵐ (k : Point d), 0 ≤ g k
  have point (r s) := h.mutualEnergy_eq (.dirac r) (.dirac s)
  --> point : ∀ (r s : Point d), mutualEnergy ζ (Measure.dirac r) (Measure.dirac s) = ∫ (k : Point d), g k * ⟪charFun (Measure.dirac s) k, charFun (Measure.dirac r) k⟫
  have cloud (r) := h.mutualEnergy_eq (.dirac r) ν
  --> cloud : ∀ (r : Point d), mutualEnergy ζ (Measure.dirac r) ν = ∫ (k : Point d), g k * ⟪charFun ν k, charFun (Measure.dirac r) k⟫
  simp only [mutualEnergy, integral_dirac] at point cloud
  --> point : ∀ (r s : Point d), chargePotential ζ (Measure.dirac s) r = …
  --> cloud : ∀ (r : Point d), chargePotential ζ ν r = ∫ (k : Point d), g k * ⟪charFun ν k, charFun (Measure.dirac r) k⟫
  simp only [chargePotential, integral_dirac] at point
  --> point : ∀ (r s : Point d), ζ (r - s) = …
  have points (r s) := h.integrable_mul_inner (.dirac r) (.dirac s)
  --> points : ∀ (r s : Point d), Integrable (fun k => g k * ⟪charFun (Measure.dirac s) k, charFun (Measure.dirac r) k⟫) volume
  have clouds (r) := h.integrable_mul_inner (.dirac r) ν
  --> clouds : ∀ (r : Point d), Integrable (fun k => g k * ⟪charFun ν k, charFun (Measure.dirac r) k⟫) volume
  simp only [point, cloud, h.mutualEnergy_eq ν ν]
  --> ⊢ ∑ x_1, z x_1 * ((2 * ∫ (k : Point d), g k * ⟪charFun ν k, charFun (Measure.dirac (x x_1)) k⟫) - ∑ x_2, z x_2 * ∫ (k : Point d), g k * ⟪charFun (Measure.dirac (x x_2)) k, charFun (Measure.dirac (x x_1)) k⟫) ≤ ∫ (k : Point d), g k * ⟪charFun ν k, charFun ν k⟫
  simp (disch := intros; fun_prop) only [← integral_const_mul, ← integral_finsetSum, ← integral_sub]
  --> ⊢ ∫ (a : Point d), ∑ i, z i * (2 * (g a * ⟪charFun ν a, charFun (Measure.dirac (x i)) a⟫) - ∑ i_1, z i_1 * (g a * ⟪charFun (Measure.dirac (x i_1)) a, charFun (Measure.dirac (x i)) a⟫)) ≤ …
  refine integral_mono_ae (by fun_prop) (h.integrable_mul_inner ν ν) (pos.mono fun k pos => ?_)
  --> k : Point d;  pos : 0 ≤ g k  ⊢ (fun a => …) k ≤ (fun k => g k * ⟪charFun ν k, charFun ν k⟫) k
  simp only [mul_left_comm _ (g k), ← mul_sum, ← mul_sub]
  --> ⊢ g k * ∑ i, z i * (2 * ⟪charFun ν k, charFun (Measure.dirac (x i)) k⟫ - ∑ i_1, z i_1 * ⟪charFun (Measure.dirac (x i_1)) k, charFun (Measure.dirac (x i)) k⟫) ≤ g k * ⟪charFun ν k, charFun ν k⟫
  refine mul_le_mul_of_nonneg_left ?_ pos
  --> ⊢ … ≤ ⟪charFun ν k, charFun ν k⟫
  have := real_inner_self_nonneg (x := charFun ν k - ∑ i, z i • charFun (.dirac (x i)) k)
  --> this : 0 ≤ ⟪charFun ν k - ∑ i, z i • charFun (Measure.dirac (x i)) k, charFun ν k - ∑ i, z i • charFun (Measure.dirac (x i)) k⟫
  rw [real_inner_sub_sub_self, inner_sum, inner_sum] at this
  --> this : 0 ≤ ⟪charFun ν k, charFun ν k⟫ - 2 * ∑ i, ⟪charFun ν k, …⟫ + ∑ i, ⟪…, z i • charFun (Measure.dirac (x i)) k⟫
  simp only [inner_smul_right] at this
  --> this : 0 ≤ ⟪charFun ν k, charFun ν k⟫ - 2 * ∑ x_1, z x_1 * ⟪charFun ν k, charFun (Measure.dirac (x x_1)) k⟫ + ∑ x_1, z x_1 * ⟪…, charFun (Measure.dirac (x x_1)) k⟫
  simp only [sum_inner, real_inner_smul_left] at this
  --> this : 0 ≤ … + ∑ x_1, z x_1 * ∑ x_2, z x_2 * ⟪charFun (Measure.dirac (x x_2)) k, charFun (Measure.dirac (x x_1)) k⟫
  simp only [mul_sub, sum_sub_distrib, mul_left_comm _ (2 : ℝ), ← mul_sum]
  --> ⊢ 2 * ∑ i, z i * … - ∑ x_1, z x_1 * ∑ i, z i * ⟪charFun (Measure.dirac (x i)) k, charFun (Measure.dirac (x x_1)) k⟫ ≤ ⟪charFun ν k, charFun ν k⟫
  linarith

/-- **The pressure,** from a background that fills a slowly varying window `φ`. -/
theorem Fluid.isPressed (S : Fluid V) {ζ φ : Obs (Point d) ℝ} {m : ℝ} (hζ : IsPositiveType ζ)
    (hm : 0 < m) (hε : 0 < ε) (range : ∀ y, φ y ∈ Set.Icc 0 1) (int : Integrable φ)
    (slow : ∀ r, |(∫ y, φ (r + y) * (ζ y / m)) - φ r| ≤ δ) : S.IsPressed ζ ε
      ((1 + δ) * (∫ y, φ y) / m + 2 / ε * (δ ^ 2 * S.N + S.state.mean (∑ i, on i (1 - φ)))) := by
  obtain ⟨ν, _, eq⟩ := exists_measure (int.div_const m) fun y => div_nonneg (range y).1 hm.le
  --> ν : Measure (Point d);  left✝ : IsFiniteMeasure ν
  --> eq : ∀ (f : Point d → ℝ), ∫ (y : Point d), f y ∂ν = ∫ (y : Point d), φ y / m * f y
  replace slow (r) : |chargePotential ζ ν r - φ r| ≤ δ := by
    rw [chargePotential, eq, ← integral_add_left_eq_self _ r]
    --> ⊢ |∫ (x : Point d), φ (r + x) / m * ζ (r - (r + x)) ∂volume - φ r| ≤ δ
    simpa [hζ.choose_spec.1.even, mul_comm_div] using slow r
  have self : mutualEnergy ζ ν ν ≤ (1 + δ) * ν.real .univ := le_of_abs_le <|
    norm_integral_le_of_norm_le_const (G := ℝ) (.of_forall fun y => by
      --> y : Point d  ⊢ ‖chargePotential (⇑ζ) ν y‖ ≤ 1 + δ
      grind [Real.norm_eq_abs, slow y, range y])
  rw [show ν.real .univ = (∫ y, φ y) / m by simpa [integral_div] using eq 1] at self
  --> self : mutualEnergy (⇑ζ) ν ν ≤ (1 + δ) * ((∫ (y : Point d), φ y) / m)
  intro z
  --> z : Fin S.N → Obs (Config d S.N) ℝ
  --> ⊢ S.state.mean (∑ i, (2 * z i - ε • z i ^ 2 - ∑ j, z i * z j * (between i j) ζ)) ≤ … + …
  rw [mul_add, ← add_assoc, ← sub_le_iff_le_add, ← smul_eq_mul, ← map_smul, ← map_sub]
  --> ⊢ S.state.mean (∑ i, … - (2 / ε) • ∑ i, (on i) (1 - φ)) ≤ … + 2 / ε * (δ ^ 2 * ↑S.N)
  refine S.state.mean_le fun x => ?_
  --> x : Config d S.N
  --> ⊢ (∑ i, (2 * z i - ε • z i ^ 2 - ∑ j, z i * z j * (between i j) ζ) - (2 / ε) • ∑ i, (on i) (1 - φ)) x ≤ ((1 + δ) * ∫ (y : Point d), φ y) / m + 2 / ε * (δ ^ 2 * ↑S.N)
  grw [mul_div_assoc, ← self, ← sum_chargePotential_le hζ ν x (z · x), mul_comm (δ ^ 2),
    ← nsmul_eq_mul, ← Fin.sum_const, mul_sum, ← sum_add_distrib, smul_sum, ← sum_sub_distrib,
    _root_.sum_apply]
  --> ⊢ ∑ i, (2 * z i - ε • z i ^ 2 - ∑ j, z i * z j * (between i j) ζ - (2 / ε) • (on i) (1 - φ)) x ≤ ∑ x_1, ((z x_1) x * (2 * chargePotential (⇑ζ) ν (x x_1) - ∑ j, (z j) x * ζ (x x_1 - x j)) + 2 / ε * δ ^ 2)
  refine sum_le_sum fun i _ => ?_
  -- The background's potential is nearly 1 inside the window, and `ε` pays for the difference.
  --> i : Fin S.N;  x✝ : i ∈ univ
  --> ⊢ … ≤ (z i) x * (2 * chargePotential (⇑ζ) ν (x i) - ∑ j, (z j) x * ζ (x i - x j)) + 2 / ε * δ ^ 2
  have miss : (1 - chargePotential ζ ν (x i)) ^ 2 ≤ 2 * (δ ^ 2 + (1 - φ (x i))) := by
    nlinarith [(range (x i)).1, (range (x i)).2, abs_le.1 (slow (x i)),
      sq_nonneg (1 + chargePotential ζ ν (x i) - 2 * φ (x i))]
  have := two_mul_le_add_mul_sq (a := z i x) (b := 1 - chargePotential ζ ν (x i)) hε
  --> this : 2 * (z i) x * (1 - chargePotential (⇑ζ) ν (x i)) ≤ ε * (z i) x ^ 2 + ε⁻¹ * (1 - chargePotential (⇑ζ) ν (x i)) ^ 2
  grw [miss] at this
  --> this : 2 * (z i) x * (1 - chargePotential (⇑ζ) ν (x i)) ≤ ε * (z i) x ^ 2 + ε⁻¹ * (2 * (δ ^ 2 + (1 - φ (x i))))
  simp [mul_assoc, ← mul_sum]
  --> ⊢ 2 * (z i) x ≤ (z i) x * (2 * chargePotential (⇑ζ) ν (x i) - ∑ x_1, (z x_1) x * ζ (x i - x x_1)) + 2 / ε * δ ^ 2 + 2 / ε * (1 - φ (x i)) + (z i) x * ∑ x_1, (z x_1) x * ζ (x i - x x_1) + ε * (z i) x ^ 2
  linear_combination this

/-! ## Bounds for the fluid -/

/-- A mixture of jumping and removal lowers the interaction by at least `χ`. If removal has the
price `μ`, then this mixture costs less than `C`. -/
def IsJump (V χ : Point d → ℝ) (μ C : ℝ) : Prop :=
  ∃ p : Point d → ℝ, (∀ y, 0 ≤ p y) ∧ (∫ y, p y) ∈ Set.Ioc 0 1 ∧ (1 - ∫ y, p y) * μ < C ∧
    ∀ r, χ r + ∫ y, p y * V (r + y) ≤ V r

/-- In a large box, a jump hardly changes the energy in the wall. So it limits the crowding. -/
theorem IsJump.eventually_crowding (h : IsJump V χ μ C) (even : ∀ r, V (-r) = V r)
    {U : Obs (Point d) ℝ} (hU : ∀ r, 0 ≤ U r) : ∀ᶠ n : ℕ in atTop, ∀ S : Fluid V,
      S.wall = magnify n U → S.IsMinimal μ → S.Crowding χ C := by
  obtain ⟨p, pos, mass, price, gain⟩ := h
  --> p : Point d → ℝ;  pos : ∀ (y : Point d), 0 ≤ p y;  mass : ∫ (y : Point d), p y ∈ Set.Ioc 0 1
  --> price : (1 - ∫ (y : Point d), p y) * μ < C
  --> gain : ∀ (r : Point d), χ r + ∫ (y : Point d), p y * V (r + y) ≤ V r
  have int := Integrable.of_integral_ne_zero mass.1.ne'
  --> int : Integrable p volume
  obtain ⟨ν, _, eq⟩ := exists_measure (int.div_const _) fun y => div_nonneg (pos y) mass.1.le
  --> ν : Measure (Point d);  left✝ : IsFiniteMeasure ν
  --> eq : ∀ (f : Point d → ℝ), ∫ (y : Point d), f y ∂ν = ∫ (y : Point d), (p y / ∫ (y : Point d), p y) * f y
  simp only [div_mul_eq_mul_div, integral_div] at eq
  --> eq : ∀ (f : Point d → ℝ), ∫ (y : Point d), f y ∂ν = (∫ (a : Point d), p a * f a) / ∫ (y : Point d), p y
  have : IsProbabilityMeasure ν :=
    isProbabilityMeasure_iff_real.2 (by simpa [mass.1.ne'] using eq 1)
  filter_upwards [eventually_smear U int (sub_pos.2 price)] with n slow S wall minimal
  --> n : ℕ
  --> slow : ∀ (r : Point d), |∫ (y : Point d), ((magnify ↑n) U) (r + y) * p y ∂volume - ((magnify ↑n) U) r * ∫ (y : Point d), p y ∂volume| ≤ C - (1 - ∫ (y : Point d), p y) * μ
  --> S : Fluid V;  wall : S.wall = (magnify ↑n) U;  minimal : S.IsMinimal μ
  refine minimal.crowding even (Set.Ioc_subset_Icc_self mass) ν (fun r => ?_) fun r => ?_ <;>
    rw [eq, mul_div_cancel₀ _ mass.1.ne']
  --> r : Point d  ⊢ χ r ≤ V r - ∫ (a : Point d), p a * V (r + a)
  · linarith [gain r]
  --> r : Point d  ⊢ (1 - ∫ (y : Point d), p y) * μ + ∫ (a : Point d), p a * S.wall (r + a) ≤ S.wall r + C
  · simp only [wall, mul_comm (p _)]
    --> ⊢ (1 - ∫ (y : Point d), p y) * μ + ∫ (a : Point d), ((magnify ↑n) U) (r + a) * p a ≤ ((magnify ↑n) U) r + C
    linarith [le_of_abs_le (slow r), mul_le_of_le_one_right (a := magnify n U r) (hU _) mass.2]

/-- Magnify any cell with a volume below `v` until it holds many particles, and put a high enough
wall around it. Then the energy is at least `b` per particle, whatever the statistics. -/
def FluidAtLeast (V : Obs (Point d) ℝ) (v b : ℝ) : Prop :=
  ∀ cell, IsCompact cell → volume.real cell < v → ∃ U : Obs (Point d) ℝ, (∀ y ∈ cell, U y = 0) ∧
    ∀ᶠ n : ℕ in atTop, HasFloor (axes d (n ^ d)) (potential _ V (magnify n U)) (n ^ d * b)

/-- **To bound the energy of a fluid, we may assume crowding, flat walls and a pressure.** -/
theorem fluidAtLeast_of_rules {ζ : Obs (Point d) ℝ} {χ : ℕ → Obs (Point d) ℝ} {C : ℕ → ℝ}
    {J k : ℕ} (even : ∀ r, V (-r) = V r) (jumps : ∀ j < J, IsJump V (χ j) μ (C j))
    (hζ : IsPositiveType ζ) (mass : 0 < ∫ r, ζ r) (hε : 0 < ε) (hδ : 0 < δ) (hP : 0 ≤ P)
    (bound : ∀ (S : Fluid V) Ω, (∀ j < J, S.Crowding (χ j) (C j)) → S.IsFlat k δ →
      S.IsPressed ζ ε Ω → μ * S.N - P * Ω ≤ S.internal)
    (hb : b < μ - P * v / ∫ r, ζ r) : FluidAtLeast V v b := by
  intro cell compact small
  --> cell : Set (Point d);  compact : IsCompact cell;  small : volume.real cell < v
  --> ⊢ ∃ U, (∀ y ∈ cell, U y = 0) ∧ ∀ᶠ (n : ℕ) in atTop, HasFloor (⇑(axes d (n ^ d))) (⇑(potential (n ^ d) V ((magnify ↑n) U))) (↑n ^ d * b)
  obtain ⟨φ, range, one, int, size⟩ := exists_window compact small
  --> φ : Obs (Point d) ℝ;  range : ∀ (y : Point d), φ y ∈ Set.Icc 0 1;  one : ∀ y ∈ cell, φ y = 1
  --> int : Integrable (⇑φ) volume;  size : ∫ (y : Point d), φ y ≤ v
  have := measureReal_nonneg.trans small.le
  --> this : 0 ≤ v
  obtain ⟨η, hη, hb⟩ : ∃ η > 0, b < μ - 2 * P / ε * η ^ 2 - P * (1 + η) * v / ∫ r, ζ r :=
    (continuousAt_const.eventually_lt (by fun_prop) (by simpa)).exists_gt
  -- The wall is just high enough to pay for the pressure that is lost outside the window.
  let U := (2 * P / ε) • (1 - φ)
  have hU (r) : 0 ≤ U r := mul_nonneg (a := 2 * P / ε) (by positivity) (sub_nonneg.2 (range r).2)
  refine ⟨U, by simp +contextual [U, one], ?_⟩
  --> ⊢ ∀ᶠ (n : ℕ) in atTop, HasFloor (⇑(axes d (n ^ d))) (⇑(potential (n ^ d) V ((magnify ↑n) U))) (↑n ^ d * b)
  filter_upwards [eventually_isFlat (V := V) U k hδ, eventually_ne_atTop 0,
    (Set.finite_Iio J).eventually_all.2 fun j hj => (jumps j hj).eventually_crowding even hU,
    eventually_smear φ ((Integrable.of_integral_ne_zero mass.ne').div_const (∫ r, ζ r)) hη]
    with n flat hn crowd slow
  --> n : ℕ;  flat : ∀ (S : Fluid V), S.wall = (magnify ↑n) U → S.IsFlat k δ;  hn : n ≠ 0
  --> crowd : ∀ i ∈ Set.Iio J, ∀ (S : Fluid V), S.wall = (magnify ↑n) U → S.IsMinimal μ → S.Crowding (χ i) (C i)
  --> slow : ∀ (r : Point d), |∫ (y : Point d), ((magnify ↑n) φ) (r + y) * (ζ y / ∫ (r : Point d), ζ r) ∂volume - ((magnify ↑n) φ) r * ∫ (y : Point d), ζ y / ∫ (r : Point d), ζ r ∂volume| ≤ η
  simp only [integral_div, div_self mass.ne', mul_one] at slow
  -- A smallest counterexample would obey all three rules.
  --> slow : ∀ (r : Point d), |… - ((magnify ↑n) φ) r| ≤ η
  refine (Fluid.hasFloor_of_minimal (μ := μ - 2 * P / ε * η ^ 2)
    (C := n ^ d * (P * (1 + η) * v / ∫ r, ζ r)) (by positivity) (fun S wall minimal => ?_) _).mono
    fun x => sub_le_sub_left (by grw [hb]; push_cast; linarith) _
  --> S : Fluid V;  wall : S.wall = (magnify ↑n) U;  minimal : S.IsMinimal (μ - 2 * P / ε * η ^ 2)
  --> ⊢ (μ - 2 * P / ε * η ^ 2) * ↑S.N - ↑n ^ d * (P * (1 + η) * v / ∫ (r : Point d), ζ r) ≤ S.energy
  have weaker : S.IsMinimal μ := minimal.mono fun x => by
    --> x : Config d (S.N - 1)
    --> ⊢ (potential (S.N - 1) V S.wall) x - (S.energy - (μ - 2 * P / ε * η ^ 2)) ≤ (potential (S.N - 1) V S.wall) x - (S.energy - μ)
    linarith [show 0 ≤ 2 * P / ε * η ^ 2 by positivity]
  replace int : Integrable fun y => magnify n φ y := by simpa using int.comp_smul (by simpa)
  have key := bound S _ (fun j hj => crowd j hj S wall weaker) (flat S wall)
    (S.isPressed hζ mass hε (fun _ => by exact range _) int slow)
  --> key : μ * ↑S.N - P * ((((1 + η) * ∫ (y : Point d), ((magnify ↑n) φ) y) / ∫ (r : Point d), ζ r) + 2 / ε * (η ^ 2 * ↑S.N + S.state.mean (∑ i, (on i) (1 - (magnify ↑n) φ)))) ≤ S.internal
  have total : ∫ y, magnify n φ y = n ^ d * ∫ y, φ y := by
    simpa using volume.integral_comp_inv_smul_of_nonneg φ n.cast_nonneg
  have split : S.energy = S.internal + 2 * P / ε * S.state.mean (∑ i, on i (1 - magnify n φ)) := by
    refine (congrArg S.state.energy potential_eq_add).trans ?_
    --> ⊢ S.state.energy (potential S.N V 0 + ∑ i, (on i) S.wall) = …
    simp only [Fluid.internal, Ensemble.energy, map_add, add_assoc, congrArg (on _) wall, U,
      map_smul, ← smul_sum, map_sub, map_one, smul_eq_mul]
  grw [total, size] at key
  --> key : μ * ↑S.N - P * (((1 + η) * (↑n ^ d * v) / ∫ (r : Point d), ζ r) + …) ≤ S.internal
  linear_combination key - split

/-! ## The electron gas -/

/-- A change in the unit of length. -/
theorem hasFloor_smul {W : Config d N → ℝ} (h : HasFloor (axes d N) W b) (a : ℝ) :
    HasFloor (axes d N) (fun x => a ^ 2 * W (a • x)) (a ^ 2 * b) := by
  obtain ⟨v, h⟩ := h
  --> v : Fin N × Fin d → Obs (Config d N) ℝ
  --> h : ∀ (x : Config d N), b ≤ W x - (bohm (⇑(axes d N)) v) x / 2
  refine ⟨fun i => a • pull (a • .id ℝ _) 0 (v i), fun x => ?_⟩
  --> x : Config d N
  --> ⊢ a ^ 2 * b ≤ (fun x => a ^ 2 * W (a • x)) x - (bohm ⇑(axes d N) fun i => a • (pull (a • ContinuousLinearMap.id ℝ (Config d N)) 0) (v i)) x / 2
  grw [h (a • x)]
  --> ⊢ a ^ 2 * (W (a • x) - (bohm (⇑(axes d N)) v) (a • x) / 2) ≤ …
  simp [bohm_apply, Slope.deriv_smul_left, sum_add_distrib, mul_pow, ← mul_sum]
  --> ⊢ a ^ 2 * (W (a • x) - (∑ x_1, (∂[(axes d N) x_1] (v x_1)) (a • x) + ∑ x_1, (v x_1) (a • x) ^ 2) / 2) ≤ a ^ 2 * W (a • x) - (a * (a * ∑ x_1, (∂[(axes d N) x_1] (v x_1)) (a • x)) + a ^ 2 * ∑ i, (v i) (a • x) ^ 2) / 2
  linarith

variable {e : Fin d → Point d}

/-- **The electron gas.** A bound for the screened fluid gives one for all of its states, with any
statistics, for any cell in any dimension above one. -/
theorem FluidAtLeast.le_meanEnergy {κ : Point d → ℝ} {E : ℝ} (h : FluidAtLeast V v E) (hd : 2 ≤ d)
    (even : ∀ r, V (-r) = V r) (screen : IsScreen κ V R) (he : 0 < cellVolume e)
    (hv : cellVolume e / R ^ d < v)
    (hb : b < (E - (κ 0 + R ^ d / cellVolume e * (∫ x, κ x) / (d - 1)) / 2) / R ^ 2) :
    ∀ᶠ n : ℕ in atTop, ∀ ψ : Config d (n ^ d) → ℝ, ContDiff ℝ (⊤ : ℕ∞) ψ → HasCompactSupport ψ →
      ∫ x, ψ x ^ 2 = 1 → n ^ d * b ≤ meanEnergy (coulombEnergy e n) ψ := by
  have : NeZero d := ⟨by omega⟩
  obtain ⟨f, w, split, le, price⟩ := screen.exists_split hd (cellVolume e)
  --> f w : Point d → ℝ;  split : IsCoulombSplit f w
  --> le : ∀ (x : Point d), x ≠ 0 → R⁻¹ ^ 2 * V (R⁻¹ • x) ≤ w x
  --> price : splitCost (cellVolume e) f w 0 = (κ 0 + (R ^ d / cellVolume e * ∫ (x : Point d), κ x) / (↑d - 1)) / 2 / R ^ 2
  obtain ⟨U, zero, fluid⟩ := h _ ((isCompact_container e 1).smul R⁻¹) <| by
    --> ⊢ volume.real (R⁻¹ • container e 1) < v
    rw [measureReal_def, Measure.addHaar_smul, ENNReal.toReal_mul, ← measureReal_def]
    --> ⊢ (ENNReal.ofReal |R⁻¹ ^ Module.finrank ℝ (Point d)|).toReal * volume.real (container e 1) < v
    simpa [volume_container he, abs_of_pos screen.pos, screen.pos.le, inv_mul_eq_div]
  --> U : Obs (Point d) ℝ;  zero : ∀ y ∈ R⁻¹ • container e 1, U y = 0
  --> fluid : ∀ᶠ (n : ℕ) in atTop, HasFloor (⇑(axes d (n ^ d))) (⇑(potential (n ^ d) V ((magnify ↑n) U))) (↑n ^ d * E)
  obtain ⟨K, -, high⟩ := U.exists_le
  --> K : ℝ;  high : ∀ (x : Point d), U x ≤ K
  obtain ⟨C, reduction⟩ := split.exists_enthalpy_le_coulombEnergy hd he le_rfl 0
  --> C : ℝ
  --> reduction : ∀ ε ∈ Set.Ioc 0 1, ∀ᶠ (n : ℕ) in atTop, ∀ (x : Config d (n ^ d)), Function.Injective x → (1 - ε) * enthalpy w 0 0 x - ↑n ^ d * (splitCost (cellVolume e) f w 0 + C * ε) ≤ coulombEnergy e n x
  obtain ⟨D, confinement⟩ := exists_strayCount_le_coulombEnergy hd he
  -- The part `ε` of the Coulomb energy pays for the wall, and the rest goes through the reduction.
  --> D : ℝ
  --> confinement : ∀ (D_1 K : ℝ), ∀ᶠ (n : ℕ) in atTop, ∀ (x : Config d (n ^ d)), Function.Injective x → K * ↑(strayCount (container e n) D_1 x) - D * ↑n ^ d ≤ coulombEnergy e n x
  let cost (ε : ℝ) := (1 - ε) * (splitCost (cellVolume e) f w 0 + C * ε) + ε * D
  obtain ⟨ε, hε, hε₁, hb⟩ : ∃ ε > 0, ε ≤ 1 ∧ b < (1 - ε) ^ 2 * (R⁻¹ ^ 2 * E) - cost ε :=
    ((eventually_le_nhds one_pos).and (continuousAt_const.eventually_lt (by fun_prop)
      (hb.trans_eq (by simp only [cost, price]; ring)))).exists_gt
  filter_upwards [fluid, reduction ε ⟨hε, hε₁⟩, confinement 1 (ε⁻¹ * ((1 - ε) ^ 2 * R⁻¹ ^ 2 * K))]
    with n fluid reduction confinement ψ smooth compact norm
  --> n : ℕ;  fluid : HasFloor (⇑(axes d (n ^ d))) (⇑(potential (n ^ d) V ((magnify ↑n) U))) (↑n ^ d * E)
  --> reduction : ∀ (x : Config d (n ^ d)), Function.Injective x → (1 - ε) * enthalpy w 0 0 x - ↑n ^ d * (splitCost (cellVolume e) f w 0 + C * ε) ≤ coulombEnergy e n x
  --> confinement : ∀ (x : Config d (n ^ d)), Function.Injective x → ε⁻¹ * ((1 - ε) ^ 2 * R⁻¹ ^ 2 * K) * ↑(strayCount (container e n) 1 x) - D * ↑n ^ d ≤ coulombEnergy e n x
  --> ψ : Config d (n ^ d) → ℝ;  smooth : ContDiff ℝ (↑⊤) ψ;  compact : HasCompactSupport ψ
  --> norm : ∫ (x : Config d (n ^ d)), ψ x ^ 2 = 1
  let W (x) := R⁻¹ ^ 2 * potential (n ^ d) V (magnify n U) (R⁻¹ • x)
  have pointwise (x : Config d (n ^ d)) (hx : x.Injective) :
      (1 - ε) ^ 2 * W x - n ^ d * cost ε ≤ coulombEnergy e n x := by
    have wall := sum_le_strayCount (S := container e n) (D := 1) (a := 0) (b := K)
      (φ := fun y => magnify n U (R⁻¹ • y)) (fun y inside => ?_) (by simp [high]) x
    --> wall : ∑ i, ((magnify ↑n) U) (R⁻¹ • x i) ≤ ↑(n ^ d) * 0 + K * ↑(strayCount (container e n) 1 x)
    · have pairs := pairEnergy_mono le hx
      --> pairs : pairEnergy (fun r => R⁻¹ ^ 2 * V (R⁻¹ • r)) x ≤ pairEnergy w x
      have paid := mul_le_mul_of_nonneg_left (confinement x hx) hε.le
      --> paid : ε * (ε⁻¹ * ((1 - ε) ^ 2 * R⁻¹ ^ 2 * K) * ↑(strayCount (container e n) 1 x) - D * ↑n ^ d) ≤ ε * coulombEnergy e n x
      have rest := mul_le_mul_of_nonneg_left (reduction x hx) (sub_nonneg.2 hε₁)
      --> rest : (1 - ε) * ((1 - ε) * enthalpy w 0 0 x - ↑n ^ d * (splitCost (cellVolume e) f w 0 + C * ε)) ≤ (1 - ε) * coulombEnergy e n x
      rw [mul_sub, ← mul_assoc, mul_inv_cancel_left₀ hε.ne'] at paid
      --> paid : (1 - ε) ^ 2 * R⁻¹ ^ 2 * K * ↑(strayCount (container e n) 1 x) - ε * (D * ↑n ^ d) ≤ ε * coulombEnergy e n x
      simp only [W, potential_apply, sum_sum_eq_pairEnergy even]
      --> ⊢ (1 - ε) ^ 2 * (R⁻¹ ^ 2 * ((2 * pairEnergy (⇑V) (R⁻¹ • x) + ↑(n ^ d) * V 0 - ↑(n ^ d) * V 0) / 2 + ∑ i, ((magnify ↑n) U) ((R⁻¹ • x) i))) - ↑n ^ d * cost ε ≤ coulombEnergy e n x
      simp only [enthalpy, pairEnergy, ← mul_sum, smul_sub, Pi.smul_apply] at pairs rest ⊢
      --> rest : (1 - ε) * ((1 - ε) * (∑ i, ∑ j < i, w (x i - x j) + 0 * coveredVolume 0 x) - …) ≤ (1 - ε) * coulombEnergy e n x
      --> pairs : R⁻¹ ^ 2 * ∑ i, ∑ i_1 < i, V (R⁻¹ • x i - R⁻¹ • x i_1) ≤ ∑ i, ∑ j < i, w (x i - x j)
      --> ⊢ (1 - ε) ^ 2 * (R⁻¹ ^ 2 * ((2 * ∑ x_1, ∑ x_2 < x_1, V (R⁻¹ • x x_1 - R⁻¹ • x x_2) + ↑(n ^ d) * V 0 - ↑(n ^ d) * V 0) / 2 + ∑ x_1, ((magnify ↑n) U) (R⁻¹ • x x_1))) - ↑n ^ d * cost ε ≤ coulombEnergy e n x
      linear_combination paid + rest + (1 - ε) ^ 2 * (pairs + R⁻¹ ^ 2 * wall)
    --> y : Point d;  inside : Metric.ball y 1 ⊆ container e n  ⊢ ((magnify ↑n) U) (R⁻¹ • y) ≤ 0
    obtain ⟨t, ⟨low, high⟩, rfl⟩ := inside (Metric.mem_ball_self one_pos)
    --> t : Fin d → ℝ;  low : 0 ≤ t;  high : t ≤ fun x => ↑n
    --> inside : Metric.ball ((cellMap e) t) 1 ⊆ container e n  ⊢ ((magnify ↑n) U) (R⁻¹ • (cellMap e) t) ≤ 0
    exact (zero _ ⟨_, ⟨(n : ℝ)⁻¹ • t, ⟨smul_nonneg (by positivity) low, fun k => by
      --> k : Fin d  ⊢ ((↑n)⁻¹ • t) k ≤ (fun x => ↑1) k
      simpa using inv_mul_le_one_of_le₀ (high k) n.cast_nonneg⟩, rfl⟩, by simp⟩).le
  have int : LocallyIntegrable W := Continuous.locallyIntegrable (by fun_prop)
  grw [← mul_meanEnergy_add_le int (locallyIntegrable_coulombEnergy hd he n) smooth.continuous
    compact norm (by nlinarith) (ae_injective_config.mono pointwise), hb,
    ← (hasFloor_smul fluid R⁻¹).le_meanEnergy hd int (.of_forall fun _ => le_rfl)
      smooth compact norm]
  --> ⊢ ↑n ^ d * ((1 - ε) ^ 2 * (R⁻¹ ^ 2 * E) - cost ε) ≤ (1 - ε) ^ 2 * (R⁻¹ ^ 2 * (↑n ^ d * E)) + -(↑n ^ d * cost ε)
  linarith

end Jellium.Pairs

end Pairs.Box

/-! # Part 6. The ground state's laws, as diagrams

After an example by hand, we write each product of derivatives as a graph, with an edge for each sum
over the axes. Then the laws look the same in every dimension. `Pairs.Rules` lists them, and
`Pairs.Squares` says which sums of diagrams are nonnegative. That ends the physics.
-/

section Pairs.Kinetic

/-! # The kinetic energy, in three lines

This is the first example in the paper on pairs, and the bound itself does not use it. We write `v`
and `A` for the gradient and the Hessian of `log ψ`, and `f` and `K` for those of the potential. -/

open Finset

namespace Jellium.Ground

variable {ι κ E : Type*} [NormedAddCommGroup E] [NormedSpace ℝ E] {u : ι → E} {V : Obs E ℝ}

theorem Ensemble.mean_sum_sq_nonneg (S : Ensemble u) (s : Finset κ) (f : κ → Obs E ℝ) :
    0 ≤ S.mean (∑ k ∈ s, f k ^ 2) :=
  S.le_mean fun x => by simp [sum_nonneg, sq_nonneg]

/-- Schwarz's inequality, for two vectors of observables. -/
theorem Ensemble.mean_sum_mul_sq_le (S : Ensemble u) (s : Finset κ) (f g : κ → Obs E ℝ) :
    S.mean (∑ k ∈ s, f k * g k) ^ 2 ≤ S.mean (∑ k ∈ s, f k ^ 2) * S.mean (∑ k ∈ s, g k ^ 2) := by
  have square (t : ℝ) : 0 ≤ S.mean (∑ k ∈ s, f k ^ 2) * (t * t) +
      2 * S.mean (∑ k ∈ s, f k * g k) * t + S.mean (∑ k ∈ s, g k ^ 2) := by
    have := S.mean_sum_sq_nonneg s fun k => t • f k + g k
    --> this : 0 ≤ S.mean (∑ k ∈ s, (t • f k + g k) ^ 2)
    simp only [add_sq, smul_pow, mul_assoc, smul_mul_assoc, sum_add_distrib, ← mul_sum, ← smul_sum,
      map_add, map_smul, S.mean_two_mul, smul_eq_mul] at this
    --> this : 0 ≤ t ^ 2 * S.mean (∑ x ∈ s, f x ^ 2) + 2 * (t * S.mean (∑ x ∈ s, f x * g x)) + S.mean (∑ x ∈ s, g x ^ 2)
    linear_combination this
  have := discrim_le_zero square
  --> this : discrim (S.mean (∑ k ∈ s, f k ^ 2)) (2 * S.mean (∑ k ∈ s, f k * g k)) (S.mean (∑ k ∈ s, g k ^ 2)) ≤ 0
  rw [discrim] at this
  --> this : (2 * S.mean (∑ k ∈ s, f k * g k)) ^ 2 - 4 * S.mean (∑ k ∈ s, f k ^ 2) * S.mean (∑ k ∈ s, g k ^ 2) ≤ 0
  linear_combination this / 4

/-- **The curvature of the potential bounds the kinetic energy from below.** Oscillators that all
have one frequency would give equality. -/
theorem GroundState.mean_laplace_pow_three_le [Fintype ι] [FiniteDimensional ℝ E]
    (G : GroundState u V) : G.mean (laplace u V) ^ 3 ≤
      16 * G.kinetic ^ 2 * G.mean (∑ p : ι × ι, ∂[u p.2] (∂[u p.1] V) ^ 2) := by
  let f (j) := ∂[u j] V
  let A (p : ι × ι) := ∂[u p.2] (G.drift p.1)
  let K (p : ι × ι) := ∂[u p.2] (f p.1)
  -- The three identities.
  have parts : G.mean (laplace u V) + 2 * G.mean (∑ j, G.drift j * f j) = 0 := by
    simp only [laplace, map_sum, mul_sum, ← sum_add_distrib, ← G.mean_two_mul, ← mul_assoc,
      ← map_add, f, G.parts, sum_const_zero]
  have sumRule : G.mean (∑ p, A p ^ 2) = G.mean (laplace u V) := by
    rw [Fintype.sum_prod_type, laplace, map_sum, map_sum]
    --> ⊢ ∑ x, G.mean (∑ y, A (x, y) ^ 2) = ∑ x, G.mean (∂[u x] (∂[u x] V))
    exact sum_congr rfl fun j _ => G.mean_sum_hessian_sq j
  have force : 2 * G.mean (∑ j, f j ^ 2) + G.mean (∑ p, K p * A p) = 0 := by
    rw [Fintype.sum_prod_type, map_sum, map_sum, mul_sum, ← sum_add_distrib]
    --> ⊢ ∑ x, (2 * G.mean (f x ^ 2) + G.mean (∑ y, K (x, y) * A (x, y))) = 0
    exact sum_eq_zero fun j _ => sq (f j) ▸ G.riccati_parts (f j) j
  -- The two squares.
  have first : G.mean (laplace u V) ^ 2 ≤ 8 * G.kinetic * G.mean (∑ j, f j ^ 2) := by
    rw [eq_neg_of_add_eq_zero_left parts, Ensemble.kinetic]
    --> ⊢ (-(2 * G.mean (∑ j, G.drift j * f j))) ^ 2 ≤ 8 * (G.mean (∑ i, G.drift i ^ 2) / 2) * G.mean (∑ j, f j ^ 2)
    linear_combination 4 * G.mean_sum_mul_sq_le univ G.drift f
  have second := G.mean_sum_mul_sq_le univ K A
  --> second : G.mean (∑ k, K k * A k) ^ 2 ≤ G.mean (∑ k, K k ^ 2) * G.mean (∑ k, A k ^ 2)
  rw [eq_neg_of_add_eq_zero_right force, sumRule] at second
  --> second : (-(2 * G.mean (∑ j, f j ^ 2))) ^ 2 ≤ G.mean (∑ k, K k ^ 2) * G.mean (laplace u V)
  obtain zero | pos := (sumRule ▸ G.mean_sum_sq_nonneg univ A).eq_or_lt
  --> zero : 0 = G.mean (laplace u V)
  · rw [← zero]
    --> ⊢ 0 ^ 3 ≤ 16 * G.kinetic ^ 2 * G.mean (∑ p, ∂[u p.2] (∂[u p.1] V) ^ 2)
    linear_combination 16 * G.kinetic ^ 2 * G.mean_sum_sq_nonneg univ K
  --> pos : 0 < G.mean (laplace u V)
  · refine le_of_mul_le_mul_left ?_ pos
    --> ⊢ G.mean (laplace u V) * G.mean (laplace u V) ^ 3 ≤ G.mean (laplace u V) * (16 * G.kinetic ^ 2 * …)
    linear_combination pow_le_pow_left₀ (sq_nonneg _) first 2 + 16 * G.kinetic ^ 2 * second

end Jellium.Ground

end Pairs.Kinetic

section Pairs.Diagram

/-! # Diagrams

To make a scalar from a product of tensors, we join their indices in pairs and sum over the axes.
Our tensors are derivatives at a few labelled particles. So an *edge* has two *ends*, each of which
names a factor and a label. The value of such a *diagram* does not depend on the axes, so we may
choose them afresh for each pair of particles, and for each wave vector.

For example, let `v = ∇ log ψ` and `A = ∇∇ log ψ`. Then `v₀ · A₀₁ v₁` has three factors `log ψ`, and
the edges `((0, 0), (1, 0))` and `((1, 1), (2, 1))`. -/

open Finset
open scoped RealInnerProductSpace

namespace Jellium.Pairs

/-- Its ends have the number of a factor, and the label of a particle. -/
abbrev Edge := (ℕ × ℕ) × (ℕ × ℕ)

/-- For each factor, the labels and directions of its derivatives. -/
abbrev Arms (α : Type*) := ℕ → Multiset (ℕ × α)

variable {α β R : Type*} {d : ℕ}

/-- One more derivative. -/
def attach (p : ℕ × ℕ) (y : α) (M : Arms α) : Arms α :=
  fun f => if f = p.1 then (p.2, y) ::ₘ M f else M f

theorem attach_comm (p q : ℕ × ℕ) (y z : α) (M : Arms α) :
    attach p y (attach q z M) = attach q z (attach p y M) := by
  grind [attach, Multiset.cons_swap]

theorem prod_attach [CommMonoid R] (J : ℕ → Multiset (ℕ × α) → R) {s : Finset ℕ} {p : ℕ × ℕ}
    (h : p.1 ∈ s) (y : α) (M : Arms α) : ∏ f ∈ s, J f (attach p y M f) =
      J p.1 ((p.2, y) ::ₘ M p.1) * ∏ f ∈ s.erase p.1, J f (M f) := by
  rw [← mul_prod_erase _ _ h]
  --> ⊢ J p.1 (attach p y M p.1) * ∏ x ∈ s.erase p.1, J x (attach p y M x) = …
  congr 1
  --> ⊢ J p.1 (attach p y M p.1) = J p.1 ((p.2, y) ::ₘ M p.1)
  exacts [by simp [attach], prod_congr rfl (by grind [attach])]

/-- Both ends of each edge. -/
def ends (edges : List Edge) : List (ℕ × ℕ) := edges.flatMap fun e => [e.1, e.2]

@[simp] theorem ends_cons (e : Edge) (edges : List Edge) :
    ends (e :: edges) = e.1 :: e.2 :: ends edges := rfl

variable [NeZero d] (e : Fin d → α) (edges : List Edge) (σ f : ℕ)

/-- The component `σ` of a diagram. Each edge takes the axis that one of its digits names. -/
def arms : List Edge → ℕ → Arms α
  | [], _ => 0
  | (p, q) :: edges, σ =>
    attach p (e (.ofNat d σ)) (attach q (e (.ofNat d σ)) (arms edges (σ / d)))

theorem mem_ends {label : ℕ} : (f, label) ∈ ends edges ↔ ∃ y, (label, y) ∈ arms e edges σ f := by
  induction edges generalizing σ with
  --> ⊢ (f, label) ∈ ends [] ↔ ∃ y, (label, y) ∈ arms e [] σ f
  | nil => simp [ends, arms]
  | cons edge edges ih =>
    --> edge : Edge;  ih : ∀ (σ : ℕ), (f, label) ∈ ends edges ↔ ∃ y, (label, y) ∈ arms e edges σ f
    --> ⊢ (f, label) ∈ ends (edge :: edges) ↔ ∃ y, (label, y) ∈ arms e (edge :: edges) σ f
    simp only [ends_cons, List.mem_cons, ih (σ / d), arms, attach, Prod.ext_iff]
    --> ⊢ (f = edge.1.1 ∧ label = edge.1.2 ∨ f = edge.2.1 ∧ label = edge.2.2 ∨ ∃ y, (label, y) ∈ arms e edges (σ / d) f) ↔ ∃ y, (label, y) ∈ if f = edge.1.1 then (edge.1.2, e (Fin.ofNat d σ)) ::ₘ if f = edge.2.1 then (edge.2.2, e (Fin.ofNat d σ)) ::ₘ arms e edges (σ / d) f else arms e edges (σ / d) f else if f = edge.2.1 then (edge.2.2, e (Fin.ofNat d σ)) ::ₘ arms e edges (σ / d) f else arms e edges (σ / d) f
    split_ifs <;> simp_all [exists_or]

theorem arms_eq_zero : arms e edges σ f = 0 ↔ ∀ p ∈ ends edges, p.1 ≠ f := by
  simp only [Multiset.eq_zero_iff_forall_notMem, Prod.forall, mem_ends e _ σ]
  --> ⊢ (∀ (a : ℕ) (b : α), (a, b) ∉ arms e edges σ f) ↔ ∀ (a b : ℕ), (∃ y, (b, y) ∈ arms e edges σ a) → a ≠ f
  grind

/-- Changes the labels, in a way that may depend on the factor. -/
def relabel (π : ℕ → ℕ → ℕ) (e : Edge) : Edge := ((e.1.1, π e.1.1 e.1.2), e.2.1, π e.2.1 e.2.2)

theorem arms_relabel (π : ℕ → ℕ → ℕ) :
    arms e (edges.map (relabel π)) σ f = (arms e edges σ f).map (Prod.map (π f) id) := by
  induction edges generalizing σ <;> simp [arms, attach, relabel, apply_ite (Multiset.map _), *]
  --> head✝ : Edge
  --> tail_ih✝ : ∀ (σ : ℕ), arms e (List.map (relabel π) tail✝) σ f = Multiset.map (Prod.map (π f) id) (arms e tail✝ σ f)
  --> ⊢ (long)
  grind

theorem arms_eq_map : arms e edges σ f = (arms id edges σ f).map (Prod.map id e) := by
  induction edges generalizing σ <;> simp [arms, attach, apply_ite (Multiset.map _), *]

/-- A sum over all the components. -/
def contract [AddCommMonoid R] (φ : Arms α → R) : R :=
  ∑ σ ∈ range (d ^ edges.length), φ (arms e edges σ)

theorem contract_cons [AddCommMonoid R] (p q : ℕ × ℕ) (φ : Arms α → R) :
    contract e ((p, q) :: edges) φ =
      contract e edges fun M => ∑ a, φ (attach p (e a) (attach q (e a) M)) := by
  simp only [contract, List.length_cons, pow_succ, ← sum_product']
  --> ⊢ ∑ x ∈ range (d ^ edges.length * d), φ (arms e ((p, q) :: edges) x) = ∑ x ∈ range (d ^ edges.length) ×ˢ univ, φ (attach p (e x.2) (attach q (e x.2) (arms e edges x.1)))
  exact sum_equiv (Nat.divModEquiv d) (by simp [Nat.div_lt_iff_lt_mul (NeZero.pos d)])
    fun _ _ => rfl

/-! ## Changing the axes -/

/-- Orthonormal axes. -/
abbrev Frame (d : ℕ) := OrthonormalBasis (Fin d) ℝ (Point d)

theorem exists_frame (x : Point d) : ∃ e : Frame d, x = ‖x‖ • e 0 := by
  let e : Frame d := EuclideanSpace.basisFun _ _
  refine ⟨e.map (ℝ ∙ (‖x‖ • e 0 - x))ᗮ.reflection, ?_⟩
  --> ⊢ x = ‖x‖ • (OrthonormalBasis.map e (ℝ ∙ (‖x‖ • e 0 - x))ᗮ.reflection) 0
  rw [e.map_apply, ← map_smul, Submodule.reflection_sub (by simp [norm_smul])]

/-- **The value of a diagram is the same in every frame.** -/
theorem contract_frame (e e' : Frame d) {φ : Arms (Point d) → ℝ}
    (linear : ∀ p ∈ ends edges, ∀ M, IsLinearMap ℝ fun y => φ (attach p y M)) :
    contract e edges φ = contract e' edges φ := by
  induction edges generalizing φ with
  --> linear : ∀ p ∈ ends [], ∀ (M : Arms (Point d)), IsLinearMap ℝ fun y => φ (attach p y M)
  --> ⊢ contract ⇑e [] φ = contract ⇑e' [] φ
  | nil => rfl
  | cons edge edges ih =>
    --> edge : Edge
    --> ih : ∀ {φ : Arms (Point d) → ℝ}, (∀ p ∈ ends edges, ∀ (M : Arms (Point d)), IsLinearMap ℝ fun y => φ (attach p y M)) → contract (⇑e) edges φ = contract (⇑e') edges φ
    --> linear : ∀ p ∈ ends (edge :: edges), ∀ (M : Arms (Point d)), IsLinearMap ℝ fun y => φ (attach p y M)
    --> ⊢ contract (⇑e) (edge :: edges) φ = contract (⇑e') (edge :: edges) φ
    obtain ⟨p, q⟩ := edge
    --> p q : ℕ × ℕ
    --> linear : ∀ p_1 ∈ ends ((p, q) :: edges), ∀ (M : Arms (Point d)), IsLinearMap ℝ fun y => φ (attach p_1 y M)
    --> ⊢ contract (⇑e) ((p, q) :: edges) φ = contract (⇑e') ((p, q) :: edges) φ
    simp only [ends_cons, List.forall_mem_cons] at linear
    --> linear : (∀ (M : Arms (Point d)), IsLinearMap ℝ fun y => φ (attach p y M)) ∧ (∀ (M : Arms (Point d)), IsLinearMap ℝ fun y => φ (attach q y M)) ∧ ∀ x ∈ ends edges, ∀ (M : Arms (Point d)), IsLinearMap ℝ fun y => φ (attach x y M)
    obtain ⟨left, right, rest⟩ := linear
    --> left : ∀ (M : Arms (Point d)), IsLinearMap ℝ fun y => φ (attach p y M)
    --> right : ∀ (M : Arms (Point d)), IsLinearMap ℝ fun y => φ (attach q y M)
    --> rest : ∀ x ∈ ends edges, ∀ (M : Arms (Point d)), IsLinearMap ℝ fun y => φ (attach x y M)
    rw [contract_cons, contract_cons, ih fun o ho M => ?_]
    --> ⊢ (contract (⇑e') edges fun M => ∑ a, φ (attach p (e a) (attach q (e a) M))) = contract (⇑e') edges fun M => ∑ a, φ (attach p (e' a) (attach q (e' a) M))
    · congr! 2 with M
      --> M : Arms (Point d)
      --> ⊢ ∑ a, φ (attach p (e a) (attach q (e a) M)) = ∑ a, φ (attach p (e' a) (attach q (e' a) M))
      have expand (e : Frame d) {g : Point d → ℝ} (h : IsLinearMap ℝ g) (y) :
          g y = ∑ a, ⟪e a, y⟫ * g (e a) := by simpa using congr(h.mk' _ $(e.sum_repr' y)).symm
      rw [sum_congr rfl fun a _ => expand e' (left _) (e a), sum_comm]
      --> ⊢ ∑ y, ∑ x, ⟪e' y, e x⟫ * φ (attach p (e' y) (attach q (e x) M)) = ∑ a, φ (attach p (e' a) (attach q (e' a) M))
      simp only [attach_comm p, real_inner_comm (e _), ← expand e (right _)]
    --> o : ℕ × ℕ;  ho : o ∈ ends edges;  M : Arms (Point d)
    --> ⊢ IsLinearMap ℝ fun y => ∑ a, φ (attach p (e a) (attach q (e a) (attach o y M)))
    · constructor <;>
        simp [attach_comm _ o, (rest o ho _).map_add, (rest o ho _).map_smul, sum_add_distrib,
          mul_sum]

/-- The same, for a product of jets. -/
theorem contract_prod (e : Frame d) {n : ℕ} (J : ℕ → Multiset (ℕ × Point d) → ℝ)
    (inside : ∀ p ∈ ends edges, p.1 < n)
    (linear : ∀ f label M, IsLinearMap ℝ fun y => J f ((label, y) ::ₘ M)) :
    (contract (.single · 1) edges fun M => ∏ f ∈ range n, J f (M f)) =
      contract e edges fun M => ∏ f ∈ range n, J f (M f) := by
  simp only [← EuclideanSpace.basisFun_apply]
  --> ⊢ (contract (fun x => (EuclideanSpace.basisFun (Fin d) ℝ) x) edges fun M => ∏ f ∈ range n, J f (M f)) = …
  refine contract_frame _ _ e fun p hp M => ?_
  --> p : ℕ × ℕ;  hp : p ∈ ends edges;  M : Arms (Point d)
  --> ⊢ IsLinearMap ℝ fun y => ∏ f ∈ range n, J f (attach p y M f)
  constructor <;> simp [prod_attach J (mem_range.2 (inside p hp)), (linear ..).map_add,
    (linear ..).map_smul, add_mul, mul_assoc]

end Jellium.Pairs

end Pairs.Diagram

section Pairs.Factors

/-! # The factors of a diagram

A list `ℓ` gives the labels 0, 1, … to some particles. Our variables are the derivatives at them of
`log ψ`, and of sums over all pairs, such as the potential energy. The other factors are known
functions of the distance between the particles 0 and 1. -/

open Finset

namespace Jellium.Pairs

open Ground Obs

noncomputable section

variable {d N n : ℕ} {R : Type*} [AddCommMonoid R]

/-! ## Labels -/

/-- The lists of `n` distinct particles. -/
def tuples (N : ℕ) : ℕ → Finset (List (Fin N))
  | 0 => {[]}
  | n + 1 => ((tuples N n).sigma (·.toFinsetᶜ)).image fun p => p.1 ++ [p.2]

theorem mem_tuples {ℓ : List (Fin N)} : ℓ ∈ tuples N n ↔ ℓ.length = n ∧ ℓ.Nodup := by
  induction n generalizing ℓ with
  --> ⊢ ℓ ∈ tuples N 0 ↔ ℓ.length = 0 ∧ ℓ.Nodup
  | zero => simp +contextual [tuples]
  --> ih : ∀ {ℓ : List (Fin N)}, ℓ ∈ tuples N n ↔ ℓ.length = n ∧ ℓ.Nodup
  --> ⊢ ℓ ∈ tuples N (n + 1) ↔ ℓ.length = n + 1 ∧ ℓ.Nodup
  | succ n ih => cases ℓ using List.reverseRecOn <;> simp [tuples, ih]; /-> a✝¹ : Fin N;  a✝ : l✝ ++ [a✝¹] = l✝ → (l✝ ++ [a✝¹] ∈ tuples N (n + 1) ↔ (l✝ ++ [a✝¹]).length = n + 1 ∧ (l✝ ++ [a✝¹]).Nodup)  ⊢ (l✝.length = n ∧ l✝.Nodup) ∧ a✝¹ ∉ l✝ ↔ l✝.length = n ∧ (l✝ ++ [a✝¹]).Nodup -/ grind

theorem sum_tuples_succ (φ : List (Fin N) → R) :
    ∑ ℓ ∈ tuples N (n + 1), φ ℓ = ∑ ℓ ∈ tuples N n, ∑ i ∈ ℓ.toFinsetᶜ, φ (ℓ ++ [i]) := by
  rw [tuples, sum_image fun _ _ _ _ => by simp [Sigma.ext_iff], sum_sigma]

theorem sum_tuples_one (φ : List (Fin N) → R) : ∑ ℓ ∈ tuples N 1, φ ℓ = ∑ i, φ [i] := by
  simp [sum_tuples_succ, tuples.eq_1]

theorem sum_tuples_two (φ : List (Fin N) → R) :
    ∑ ℓ ∈ tuples N 2, φ ℓ = ∑ i, ∑ j ∈ {i}ᶜ, φ [i, j] := by
  simp [sum_tuples_succ _ (n := 1), sum_tuples_one, compl_singleton]

/-- The displacement by `p.2` of the particle with the label `p.1`. -/
def nudge (ℓ : List (Fin N)) (p : ℕ × Point d) : Config d N := (ℓ[p.1]?).elim 0 (Pi.single · p.2)

/-- The vector from particle 1 to particle 0. A lone particle counts as both. -/
def gap : List (Fin N) → Config d N →L[ℝ] Point d
  | i :: j :: _ => .proj i - .proj j
  | _ => 0

/-- How that vector changes when a particle moves. -/
def sense (label : ℕ) : ℝ := if label = 0 then 1 else if label = 1 then -1 else 0

theorem gap_nudge {ℓ : List (Fin N)} (distinct : ℓ.Nodup) (two : 2 ≤ ℓ.length) (p : ℕ × Point d) :
    gap ℓ (nudge ℓ p) = sense p.1 • p.2 := by
  match ℓ, p with
  | i :: j :: ℓ, (0, y) | i :: j :: ℓ, (1, y) => simp_all [gap, nudge, sense, Ne.symm]
  | i :: j :: ℓ, (n + 2, y) =>
    --> i j : Fin N;  n : ℕ;  y : Point d;  distinct : (i :: j :: ℓ).Nodup;  two : 2 ≤ (i :: j :: ℓ).length
    --> ⊢ (gap (i :: j :: ℓ)) (nudge (i :: j :: ℓ) (n + 2, y)) = sense (n + 2, y).1 • (n + 2, y).2
    cases h : ℓ[n]? <;> simp [gap, nudge, sense, h, Pi.single_apply, sub_eq_zero]
    --> h : ℓ[n]? = some val✝  ⊢ (if i = val✝ then y else 0) = if j = val✝ then y else 0
    grind

/-- A sum over all particles has a term for each label, and one for a further *spectator*. -/
theorem sum_nudge {ℓ : List (Fin N)} (h : ℓ ∈ tuples N n) (φ : Config d N → R) :
    ∑ a, φ (axes d N a) = ∑ label ∈ range n, ∑ a, φ (nudge ℓ (label, .single a 1)) +
      ∑ i ∈ ℓ.toFinsetᶜ, ∑ a, φ (nudge (ℓ ++ [i]) (n, .single a 1)) := by
  obtain ⟨rfl, distinct⟩ := mem_tuples.1 h
  --> distinct : ℓ.Nodup;  h : ℓ ∈ tuples N ℓ.length
  --> ⊢ ∑ a, φ ((axes d N) a) = ∑ label ∈ range ℓ.length, … + ∑ i ∈ ℓ.toFinsetᶜ, ∑ a, φ (nudge (ℓ ++ [i]) (ℓ.length, EuclideanSpace.single a 1))
  rw [Fintype.sum_prod_type, ← sum_add_sum_compl ℓ.toFinset, List.sum_toFinset _ distinct,
    ← Fin.sum_univ_fun_getElem, sum_range]
  --> ⊢ ∑ i, ∑ y, φ ((axes d N) (ℓ[↑i], y)) + ∑ i ∈ ℓ.toFinsetᶜ, ∑ y, φ ((axes d N) (i, y)) = ∑ i, ∑ a, φ (nudge ℓ (↑i, EuclideanSpace.single a 1)) + …
  simp [nudge]

/-! ## Factors -/

/-- A function that a diagram may differentiate. -/
inductive Factor
  /-- `log ψ`. -/
  | logWave
  /-- The energy in the wall, plus the sum of `F` over all pairs. -/
  | potential (F : Radial)
  /-- `F`, between the particles 0 and 1. -/
  | radial (F : Radial)

/-- With `n` labels, it has a meaning even without derivatives, or else it has some. -/
def Factor.Fits (n : ℕ) (bare : Prop) : Factor → Prop
  | radial F => 2 ≤ n ∧ (bare → F.IsBounded)
  | _ => ¬bare

namespace Fluid

variable {V : Obs (Point d) ℝ} (S : Fluid V)

/-- `log ψ`, whose gradient is the drift. -/
def logWave : Slope (Config d S.N) where
  value := 0
  along := (axes d S.N).constr ℝ S.state.drift
  curl y z := by
    --> ⊢ ∂[y] ((((axes d S.N).constr ℝ) S.state.drift) z) = ∂[z] ((((axes d S.N).constr ℝ) S.state.drift) y)
    simp only [Module.Basis.constr_apply_fintype, map_sum, Derivation.map_smul]
    --> ⊢ ∑ x, (axes d S.N).equivFun z x • ∂[y] (S.state.drift x) = ∑ x, (axes d S.N).equivFun y x • ∂[z] (S.state.drift x)
    have expand (y) (f : Obs _ ℝ) := congr((Slope.of f).along $((axes d S.N).sum_equivFun y))
    --> expand : ∀ (y : Config d S.N) (f : Obs (Config d S.N) ℝ), (Slope.of f).along (∑ i, (axes d S.N).equivFun y i • (axes d S.N) i) = (Slope.of f).along y
    simp only [map_sum, map_smul, Slope.of_along_apply] at expand
    --> expand : ∀ (y : Config d S.N) (f : Obs (Config d S.N) ℝ), ∑ x, (axes d S.N).equivFun y x • ∂[(axes d S.N) x] f = ∂[y] f
    simp only [← expand y, ← expand z, smul_sum]
    --> ⊢ ∑ x, ∑ x_1, (axes d S.N).equivFun z x • (axes d S.N).equivFun y x_1 • ∂[(axes d S.N) x_1] (S.state.drift x) = ∑ x, ∑ x_1, (axes d S.N).equivFun y x • (axes d S.N).equivFun z x_1 • ∂[(axes d S.N) x_1] (S.state.drift x)
    exact sum_comm.trans (by congr! 2; /-> x✝¹ : Fin S.N × Fin d;  a✝¹ : x✝¹ ∈ univ;  x✝ : Fin S.N × Fin d;  a✝ : x✝ ∈ univ  ⊢ (axes d S.N).equivFun z x✝ • (axes d S.N).equivFun y x✝¹ • ∂[(axes d S.N) x✝¹] (S.state.drift x✝) = (axes d S.N).equivFun y x✝¹ • (axes d S.N).equivFun z x✝ • ∂[(axes d S.N) x✝] (S.state.drift x✝¹) -/ rw [S.state.curl, smul_comm])

/-- A derivative of a factor. -/
def jet (ℓ : List (Fin S.N)) : Factor → Multiset (ℕ × Point d) → Obs (Config d S.N) ℝ
  | .logWave, M => S.logWave.jet (M.map (nudge ℓ))
  | .potential F, M => (Slope.of (potential S.N F.obs S.wall)).jet (M.map (nudge ℓ))
  | .radial F, M => pull (gap ℓ) 0 (F.slope.jet (M.map fun p => sense p.1 • p.2))

variable {ℓ : List (Fin S.N)} {k : Factor} {F : Radial} {M : Multiset (ℕ × Point d)}

theorem jet_drift (i : Fin S.N) (a : Fin d) :
    S.jet (i :: ℓ) .logWave {(0, .single a 1)} = S.state.drift (i, a) := by
  simp [jet, logWave, nudge, ← axes_apply]

theorem isLinearMap_jet (label : ℕ) (x : Config d S.N) :
    IsLinearMap ℝ fun y => S.jet ℓ k ((label, y) ::ₘ M) x := by
  have linear : IsLinearMap ℝ fun y : Point d => nudge ℓ (label, y) := by
    cases h : ℓ[label]? <;> constructor <;> simp [nudge, h, Pi.single_add, Pi.single_smul]
  cases k <;> constructor <;> simp [jet, linear.map_add, linear.map_smul, -Slope.jet_of_cons,
    (Slope.isLinearMap_jet _ _).map_add, (Slope.isLinearMap_jet _ _).map_smul, mul_left_comm]

theorem deriv_jet (distinct : ℓ.Nodup) (le : n ≤ ℓ.length) (fits : k.Fits n (M = 0))
    (p : ℕ × Point d) : ∂[nudge ℓ p] (S.jet ℓ k M) = S.jet ℓ k (p ::ₘ M) := by
  cases k with simp only [jet, Multiset.map_cons]
  | radial F =>
    --> F : Radial;  fits : Factor.Fits n (M = 0) (Factor.radial F)
    --> ⊢ ∂[nudge ℓ p] ((pull (gap ℓ) 0) (F.slope.jet (Multiset.map (fun p => sense p.1 • p.2) M))) = (pull (gap ℓ) 0) (F.slope.jet (sense p.1 • p.2 ::ₘ Multiset.map (fun p => sense p.1 • p.2) M))
    rw [deriv_pull, gap_nudge distinct (fits.1.trans le), Slope.deriv_jet]
    --> ⊢ … = 0 → ∂[sense p.1 • p.2] F.slope.value = F.slope.along (sense p.1 • p.2)
    exact fun bare => (fits.2 (by simpa using bare)).slope_eq (E := Point d) ▸ rfl
  | _ => exact Slope.deriv_jet _ fun bare => (fits (by simpa using bare)).elim

/-- A jet depends only on the particles that it names. -/
theorem jet_append {bare : Prop} (fits : k.Fits ℓ.length bare) (labels : ∀ p ∈ M, p.1 < ℓ.length)
    (i : Fin S.N) : S.jet (ℓ ++ [i]) k M = S.jet ℓ k M := by
  cases k with
  --> F : Radial;  fits : Factor.Fits ℓ.length bare (Factor.radial F)
  --> ⊢ S.jet (ℓ ++ [i]) (Factor.radial F) M = S.jet ℓ (Factor.radial F) M
  | radial F => match ℓ, fits.1 with | _ :: _ :: _, _ => rfl
  | _ => exact congrArg (Slope.jet _) (Multiset.map_congr rfl (by grind [nudge]))

/-- Exchanging two particles exchanges their labels. -/
theorem jet_swap (i j : Fin S.N) :
    S.jet (j :: i :: ℓ) k (M.map (Prod.map (Equiv.swap 0 1) id)) = S.jet (i :: j :: ℓ) k M := by
  have swap (n) : (j :: i :: ℓ)[Equiv.swap 0 1 n]? = (i :: j :: ℓ)[n]? ∧
      sense (Equiv.swap 0 1 n) = -sense n := by
    rcases n with _ | _ | n <;> simp [sense, Equiv.swap_apply_def]
  cases k with
  | radial F =>
    --> F : Radial  ⊢ S.jet (j :: i :: ℓ) (Factor.radial F) … = S.jet (i :: j :: ℓ) (Factor.radial F) M
    ext x
    --> x : Config d S.N
    --> ⊢ (S.jet (j :: i :: ℓ) (Factor.radial F) …) x = (S.jet (i :: j :: ℓ) (Factor.radial F) M) x
    simpa [jet, gap, swap] using F.jet_neg (x i - x j) (M.map fun p => sense p.1 • p.2)
  | _ => simp only [jet]; unfold nudge; simp [swap]

theorem jet_radial (labels : ∀ p ∈ M, p.1 < 1) :
    S.jet ℓ (.radial F) M = pull (gap ℓ) 0 (F.slope.jet (M.map (·.2))) := by
  rw [jet, Multiset.map_congr rfl fun p hp => ?_]
  --> p : ℕ × Point d;  hp : p ∈ M  ⊢ sense p.1 • p.2 = p.2
  simp [sense, Nat.lt_one_iff.1 (labels p hp)]

/-- At one particle, the derivatives of a potential are sums over its neighbours. -/
theorem jet_potential (labels : ∀ p ∈ M, p.1 < 1) (some : M ≠ 0) (i : Fin S.N) :
    S.jet [i] (.potential F) M =
      share ((Slope.of F.obs).jet (M.map (·.2))) ((Slope.of S.wall).jet (M.map (·.2))) i := by
  induction M using Multiset.induction with
  --> labels : ∀ p ∈ 0, p.1 < 1;  some : 0 ≠ 0
  --> ⊢ S.jet [i] (Factor.potential F) 0 = share ((Slope.of F.obs).jet (Multiset.map (fun x => x.2) 0)) ((Slope.of S.wall).jet (Multiset.map (fun x => x.2) 0)) i
  | empty => contradiction
  | cons p M ih =>
    --> p : ℕ × Point d
    --> ih : (∀ p ∈ M, p.1 < 1) → M ≠ 0 → S.jet [i] (Factor.potential F) M = share ((Slope.of F.obs).jet (Multiset.map (fun x => x.2) M)) ((Slope.of S.wall).jet (Multiset.map (fun x => x.2) M)) i
    --> labels : ∀ p_1 ∈ p ::ₘ M, p_1.1 < 1;  some : p ::ₘ M ≠ 0
    --> ⊢ S.jet [i] (Factor.potential F) (p ::ₘ M) = share ((Slope.of F.obs).jet (Multiset.map (fun x => x.2) (p ::ₘ M))) ((Slope.of S.wall).jet (Multiset.map (fun x => x.2) (p ::ₘ M))) i
    obtain ⟨first, labels⟩ := Multiset.forall_mem_cons.1 labels
    --> first : p.1 < 1;  labels : ∀ x ∈ M, x.1 < 1
    have eq : nudge [i] p = Pi.single i p.2 := by simp [nudge, Nat.lt_one_iff.1 first]
    simp only [jet, Multiset.map_cons, Slope.jet_of_cons, eq] at ih ⊢
    --> ih : (∀ p ∈ M, p.1 < 1) → M ≠ 0 → (Slope.of (potential S.N F.obs S.wall)).jet (Multiset.map (nudge [i]) M) = …
    --> ⊢ ∂[Pi.single i p.2] ((Slope.of (potential S.N F.obs S.wall)).jet (Multiset.map (nudge [i]) M)) = share (∂[p.2] ((Slope.of F.obs).jet (Multiset.map (fun x => x.2) M))) (∂[p.2] ((Slope.of S.wall).jet (Multiset.map (fun x => x.2) M))) i
    obtain rfl | more := eq_or_ne M 0
    --> ih : (∀ p ∈ 0, p.1 < 1) → 0 ≠ 0 → … (Multiset.map (nudge [i]) 0) = share ((Slope.of F.obs).jet (Multiset.map (fun x => x.2) 0)) ((Slope.of S.wall).jet (Multiset.map (fun x => x.2) 0)) i
    --> labels✝ : ∀ p_1 ∈ p ::ₘ 0, p_1.1 < 1;  some : p ::ₘ 0 ≠ 0;  labels : ∀ x ∈ 0, x.1 < 1
    --> ⊢ ∂[Pi.single i p.2] (… (Multiset.map (nudge [i]) 0)) = share (∂[p.2] ((Slope.of F.obs).jet (Multiset.map (fun x => x.2) 0))) (∂[p.2] ((Slope.of S.wall).jet (Multiset.map (fun x => x.2) 0))) i
    exacts [deriv_potential F.obs_neg .., by rw [ih labels more, deriv_share]]

/-- At two particles, only the term of that pair is left. -/
theorem jet_mixed (distinct : ℓ.Nodup) (two : 2 ≤ ℓ.length) (bounded : F.IsBounded) {y z : Point d}
    (hy : (0, y) ∈ M) (hz : (1, z) ∈ M) : S.jet ℓ (.potential F) M = S.jet ℓ (.radial F) M := by
  obtain ⟨M, rfl⟩ := M.exists_cons_of_mem hy
  --> hy : (0, y) ∈ (0, y) ::ₘ M;  hz : (1, z) ∈ (0, y) ::ₘ M
  --> ⊢ S.jet ℓ (Factor.potential F) ((0, y) ::ₘ M) = S.jet ℓ (Factor.radial F) ((0, y) ::ₘ M)
  obtain ⟨M, rfl⟩ := M.exists_cons_of_mem (a := (1, z)) (by simpa using hz)
  --> hy : (0, y) ∈ (0, y) ::ₘ (1, z) ::ₘ M;  hz : (1, z) ∈ (0, y) ::ₘ (1, z) ::ₘ M
  --> ⊢ S.jet ℓ (Factor.potential F) ((0, y) ::ₘ (1, z) ::ₘ M) = S.jet ℓ (Factor.radial F) ((0, y) ::ₘ (1, z) ::ₘ M)
  simp only [jet, bounded.slope_eq, ← gap_nudge distinct two]
  --> ⊢ (Slope.of (potential S.N F.obs S.wall)).jet (Multiset.map (nudge ℓ) ((0, y) ::ₘ (1, z) ::ₘ M)) = (pull (gap ℓ) 0) ((Slope.of F.obs).jet (Multiset.map (fun x => (gap ℓ) (nudge ℓ x)) ((0, y) ::ₘ (1, z) ::ₘ M)))
  rw [← Function.comp_def (gap ℓ), ← Multiset.map_map, ← Slope.jet_pull]
  --> ⊢ … = (Slope.of ((pull (gap ℓ) 0) F.obs)).jet (Multiset.map (nudge ℓ) ((0, y) ::ₘ (1, z) ::ₘ M))
  simp only [Multiset.map_cons, Slope.jet_cons, Slope.of_along_apply]
  --> ⊢ (Slope.of (∂[nudge ℓ (1, z)] (∂[nudge ℓ (0, y)] (potential S.N F.obs S.wall)))).jet (Multiset.map (nudge ℓ) M) = (Slope.of (∂[nudge ℓ (1, z)] (∂[nudge ℓ (0, y)] ((pull (gap ℓ) 0) F.obs)))).jet (Multiset.map (nudge ℓ) M)
  congr 2
  --> ⊢ ∂[nudge ℓ (1, z)] … = ∂[nudge ℓ (1, z)] …
  match ℓ with
  | i :: j :: _ =>
    --> i j : Fin S.N;  distinct : (i :: j :: tail✝).Nodup;  two : 2 ≤ (i :: j :: tail✝).length
    --> ⊢ ∂[nudge (i :: j :: tail✝) (1, z)] (∂[nudge (i :: j :: tail✝) (0, y)] (potential S.N F.obs S.wall)) = ∂[nudge (i :: j :: tail✝) (1, z)] (∂[nudge (i :: j :: tail✝) (0, y)] ((pull (gap (i :: j :: tail✝)) 0) F.obs))
    have ne : i ≠ j := by grind
    simp only [nudge, List.getElem?_cons_zero, List.getElem?_cons_succ, Option.elim_some,
      deriv_potential F.obs_neg, share, map_add, map_sum]
    --> ⊢ ∑ x ∈ {i}ᶜ, ∂[Pi.single j z] ((between i x) (∂[y] F.obs)) + ∂[Pi.single j z] ((on i) (∂[y] S.wall)) = ∂[Pi.single j z] (∂[Pi.single i y] …)
    rw [sum_eq_single j] <;>
      simp +contextual [Obs.ext_iff, between, gap, deriv_apply, ne, ne.symm]

end Fluid

end

end Jellium.Pairs

end Pairs.Factors

section Pairs.Rules

/-! # The rules, as relations between diagrams

`S.total n D` is the mean of the diagram `D`, summed over all lists of `n` distinct particles. We
treat these numbers as unknowns. By Leibniz's rule, a derivative of a diagram attaches a new edge to
each of its factors in turn. So each property of the ground state is a linear relation between a few
of these unknowns, and it looks the same in every dimension. -/

open Finset

namespace Jellium.Pairs

open Ground Obs

noncomputable section

/-- A product of `size` factors, whose derivatives are joined in pairs. -/
structure Diagram where
  /-- The number of factors. -/
  size : ℕ
  /-- Only the first `size` of these count. -/
  kind : ℕ → Factor
  /-- While we build a diagram, these may also end at the next factor. -/
  edges : List Edge

namespace Diagram

variable (D : Diagram)

/-- One more factor. -/
@[simps] def push (k : Factor) : Diagram :=
  ⟨D.size + 1, fun f => if f < D.size then D.kind f else k, D.edges⟩

/-- One more edge. -/
@[simps] def link (p q : ℕ × ℕ) : Diagram := {D with edges := (p, q) :: D.edges}

/-- Exchanges the particles 0 and 1. -/
@[simps] def flip : Diagram := {D with edges := D.edges.map (relabel fun _ => Equiv.swap 0 1)}

/-- Moves all but the first `k` factors to particle 1. -/
@[simps] def apart (k : ℕ) : Diagram :=
  {D with edges := D.edges.map (relabel fun f => if f ∈ Ico k D.size then Equiv.swap 0 1 else id)}

/-- So many equal factors, with `n` edges between the first two. -/
def power (k : Factor) (size n : ℕ) : Diagram := ⟨size, fun _ => k, .replicate n ((0, 0), (1, 0))⟩

/-- All its edges end at its own factors. -/
def IsClosed : Prop := ∀ p ∈ ends D.edges, p.1 < D.size

/-- It makes sense with `n` labels. -/
structure Fits (n : ℕ) : Prop where
  label : ∀ p ∈ ends D.edges, p.2 < n
  kind : ∀ f < D.size, (D.kind f).Fits n (∀ p ∈ ends D.edges, p.1 ≠ f)

end Diagram

variable {d n k σ : ℕ} [NeZero d] {D : Diagram} {q : ℕ × ℕ} {F : Radial}

/-- The usual axes. -/
abbrev unit (a : Fin d) : Point d := .single a 1

theorem Diagram.IsClosed.arms_size (h : D.IsClosed) : arms (unit (d := d)) D.edges σ D.size = 0 :=
  (arms_eq_zero ..).2 fun p hp => (h p hp).ne

theorem Diagram.Fits.arms_label (h : D.Fits n) (σ f : ℕ) :
    ∀ p ∈ arms (unit (d := d)) D.edges σ f, p.1 < n :=
  fun p hp => h.label (f, p.1) ((mem_ends ..).2 ⟨_, hp⟩)

namespace Fluid

variable {V : Obs (Point d) ℝ} (S : Fluid V) {ℓ : List (Fin S.N)} {s : Finset ℕ}

/-- The product of the factors in `s`, with the derivatives `M`. -/
def product (ℓ : List (Fin S.N)) (kind : ℕ → Factor) (s : Finset ℕ) (M : Arms (Point d)) :
    Obs (Config d S.N) ℝ := ∏ f ∈ s, S.jet ℓ (kind f) (M f)

/-- The mean of a diagram, summed over all lists of `n` distinct particles. -/
def total (n : ℕ) (D : Diagram) : ℝ := contract unit D.edges fun M =>
  ∑ ℓ ∈ tuples S.N n, S.state.mean (S.product ℓ D.kind (range D.size) M)

omit [NeZero d] in
theorem product_attach {p : ℕ × ℕ} (h : p.1 ∉ s) (kind y M) :
    S.product ℓ kind s (attach p y M) = S.product ℓ kind s M :=
  prod_congr rfl (by grind [attach])

omit [NeZero d] in
theorem product_push (k M) :
    S.product ℓ (D.push k).kind (range D.size) M = S.product ℓ D.kind (range D.size) M :=
  prod_congr rfl (by simp +contextual)

theorem total_push (k : Factor) : S.total n (D.push k) = contract unit D.edges fun M =>
    ∑ ℓ ∈ tuples S.N n,
      S.state.mean (S.product ℓ D.kind (range D.size) M * S.jet ℓ k (M D.size)) := by
  simp only [← S.product_push (D := D) k]
  --> ⊢ S.total n (D.push k) = contract unit D.edges fun M => ∑ x ∈ tuples S.N n, S.state.mean (S.product x (D.push k).kind (range D.size) M * S.jet x k (M D.size))
  simp [total, product, prod_range_succ]

theorem product_append (fits : D.Fits ℓ.length) (sub : s ⊆ range D.size) (i : Fin S.N) :
    S.product (ℓ ++ [i]) D.kind s (arms unit D.edges σ) =
      S.product ℓ D.kind s (arms unit D.edges σ) :=
  prod_congr rfl fun f hf => S.jet_append (fits.kind f (by grind)) (fits.arms_label σ f) i

/-- Leibniz's rule. -/
theorem deriv_product (fits : D.Fits n) (sub : s ⊆ range D.size) (distinct : ℓ.Nodup)
    (le : n ≤ ℓ.length) (label : ℕ) (y : Point d) :
    ∂[nudge ℓ (label, y)] (S.product ℓ D.kind s (arms unit D.edges σ)) =
      ∑ g ∈ s, S.product ℓ D.kind s (attach (g, label) y (arms unit D.edges σ)) := by
  induction s using Finset.induction with
  --> sub : ∅ ⊆ range D.size
  --> ⊢ ∂[nudge ℓ (label, y)] (S.product ℓ D.kind ∅ (arms unit D.edges σ)) = ∑ g ∈ ∅, S.product ℓ D.kind ∅ …
  | empty => simp [product]
  | insert f s new ih =>
    --> f : ℕ;  new : f ∉ s
    --> ih : s ⊆ range D.size → ∂[nudge ℓ (label, y)] (S.product ℓ D.kind s (arms unit D.edges σ)) = ∑ g ∈ s, S.product ℓ D.kind s (attach (g, label) y (arms unit D.edges σ))
    --> sub : insert f s ⊆ range D.size
    --> ⊢ ∂[nudge ℓ (label, y)] (S.product ℓ D.kind (insert f s) (arms unit D.edges σ)) = ∑ g ∈ insert f s, S.product ℓ D.kind (insert f s) …
    have split (M) : S.product ℓ D.kind (insert f s) M = _ * S.product ℓ D.kind s M :=
      prod_insert new
    --> split : ∀ (M : Arms (Point d)), S.product ℓ D.kind (insert f s) M = S.jet ℓ (D.kind f) (M f) * S.product ℓ D.kind s M
    simp only [split, Derivation.leibniz, ih (by grind), sum_insert new, smul_eq_mul, mul_sum]
    rw [S.deriv_jet distinct le (by simpa only [arms_eq_zero] using fits.kind f (by grind)),
      S.product_attach new, add_comm, mul_comm]
    congr! 3 <;> grind [attach]

/-- The particles 0 and 1 play the same role. -/
theorem total_flip (two : 2 ≤ n) : S.total n D.flip = S.total n D := by
  let swap : List (Fin S.N) → List (Fin S.N) | i :: j :: ℓ => j :: i :: ℓ | ℓ => ℓ
  refine sum_congr (congrArg (fun m => range (d ^ m)) (List.length_map _)) fun σ _ =>
    sum_bijective swap (Function.Involutive.bijective ?_) ?_ ?_
  --> σ : ℕ;  x✝ : σ ∈ range (d ^ D.edges.length)  ⊢ Function.Involutive swap
  all_goals rintro (_ | ⟨i, _ | ⟨j, ℓ⟩⟩) <;>
    simp [swap, mem_tuples, product, arms_relabel, jet_swap, -Prod.map_apply] <;> grind

/-- **Integration by parts:** `2 v·P + div P` has the mean zero, where `q` is the index of `P`. -/
theorem parts (closed : D.IsClosed) (hq : q.1 < D.size) (fits : (D.link (D.size, 0) q).Fits n) :
    2 * S.total n ((D.link (D.size, 0) q).push .logWave) +
      ∑ g ∈ range D.size, S.total n (D.link (g, 0) q) = 0 := by
  rw [total_push]
  --> ⊢ (2 * contract unit (D.link (D.size, 0) q).edges fun M => ∑ ℓ ∈ tuples S.N n, S.state.mean (S.product ℓ (D.link (D.size, 0) q).kind (range (D.link (D.size, 0) q).size) M * S.jet ℓ Factor.logWave (M (D.link (D.size, 0) q).size))) + … = 0
  simp only [total, contract, Diagram.link, List.length_cons, mul_sum,
    sum_comm (s := range D.size), ← sum_add_distrib]
  --> ⊢ ∑ x ∈ range (d ^ (D.edges.length + 1)), ∑ x_1 ∈ tuples S.N n, (2 * S.state.mean (S.product x_1 D.kind (range D.size) (arms unit (((D.size, 0), q) :: D.edges) x) * S.jet x_1 Factor.logWave (arms unit (((D.size, 0), q) :: D.edges) x D.size)) + ∑ x_2 ∈ range D.size, S.state.mean (S.product x_1 D.kind (range D.size) (arms unit (((x_2, 0), q) :: D.edges) x))) = 0
  refine sum_eq_zero fun σ _ => sum_eq_zero fun ℓ hℓ => ?_
  --> σ : ℕ;  x✝ : σ ∈ range (d ^ (D.edges.length + 1));  ℓ : List (Fin S.N);  hℓ : ℓ ∈ tuples S.N n
  --> ⊢ 2 * S.state.mean (S.product ℓ D.kind (range D.size) (arms unit (((D.size, 0), q) :: D.edges) σ) * S.jet ℓ Factor.logWave (arms unit (((D.size, 0), q) :: D.edges) σ D.size)) + ∑ x ∈ range D.size, S.state.mean (S.product ℓ D.kind (range D.size) (arms unit (((x, 0), q) :: D.edges) σ)) = 0
  obtain ⟨rfl, distinct⟩ := mem_tuples.1 hℓ
  --> distinct : ℓ.Nodup;  fits : (D.link (D.size, 0) q).Fits ℓ.length;  hℓ : ℓ ∈ tuples S.N ℓ.length
  have leibniz := S.deriv_product (σ := σ) fits subset_rfl distinct le_rfl 0 (unit (.ofNat d σ))
  --> leibniz : ∂[nudge ℓ (0, unit (Fin.ofNat d σ))] (S.product ℓ (D.link (D.size, 0) q).kind (range (D.link (D.size, 0) q).size) (arms unit (D.link (D.size, 0) q).edges σ)) = ∑ g ∈ range (D.link (D.size, 0) q).size, S.product ℓ (D.link (D.size, 0) q).kind (range (D.link (D.size, 0) q).size) (attach (g, 0) (unit (Fin.ofNat d σ)) (arms unit (D.link (D.size, 0) q).edges σ))
  obtain ⟨i, ℓ, rfl⟩ := ℓ.exists_cons_of_length_pos (fits.label (D.size, 0) (by simp))
  --> i : Fin S.N;  distinct : (i :: ℓ).Nodup;  fits : (D.link (D.size, 0) q).Fits (i :: ℓ).length
  --> hℓ : i :: ℓ ∈ tuples S.N (i :: ℓ).length
  --> leibniz : ∂[nudge (i :: ℓ) (0, unit (Fin.ofNat d σ))] (S.product (i :: ℓ) (D.link (D.size, 0) q).kind (range (D.link (D.size, 0) q).size) …) = ∑ g ∈ range (D.link (D.size, 0) q).size, S.product (i :: ℓ) (D.link (D.size, 0) q).kind (range (D.link (D.size, 0) q).size) …
  --> ⊢ 2 * S.state.mean (S.product (i :: ℓ) D.kind (range D.size) … * S.jet (i :: ℓ) Factor.logWave …) + ∑ x ∈ range D.size, S.state.mean (S.product (i :: ℓ) D.kind (range D.size) …) = 0
  simp only [Diagram.link, arms, attach_comm _ (D.size, 0),
    S.product_attach (p := (D.size, 0)) notMem_range_self] at leibniz ⊢
  --> leibniz : … (S.product (i :: ℓ) D.kind (range D.size) (attach q (unit (Fin.ofNat d σ)) (arms unit D.edges (σ / d)))) = ∑ g ∈ range D.size, S.product (i :: ℓ) D.kind (range D.size) (attach (g, 0) (unit (Fin.ofNat d σ)) (attach q (unit (Fin.ofNat d σ)) (arms unit D.edges (σ / d))))
  --> ⊢ (long)
  rw [← map_sum, ← leibniz, ← S.state.mean_two_mul, ← map_add, add_comm, mul_comm (S.product ..)]
  simpa [attach, hq.ne', closed.arms_size, jet_drift, nudge, mul_assoc] using
    S.state.parts (i, .ofNat d σ) _

/-- The scalar product of the gradients of the first `k` factors and of the others. The label `n`
stands for all the remaining particles. -/
def gradients (n k : ℕ) (D : Diagram) : ℝ :=
  ∑ label ∈ range (n + 1), ∑ f ∈ range k, ∑ g ∈ Ico k D.size,
    S.total (max n (label + 1)) (D.link (f, label) (g, label))

/-- A sum over all coordinates splits into one over the labels, and one over a further particle. -/
theorem gradients_eq (fits : D.Fits n) (hk : k ≤ D.size) : S.gradients n k D =
    contract unit D.edges fun M => ∑ ℓ ∈ tuples S.N n, S.state.mean (∑ a,
      ∂[axes d S.N a] (S.product ℓ D.kind (range k) M) *
        ∂[axes d S.N a] (S.product ℓ D.kind (Ico k D.size) M)) := by
  let φ (ℓ M y) := S.state.mean
    (∂[y] (S.product ℓ D.kind (range k) M) * ∂[y] (S.product ℓ D.kind (Ico k D.size) M))
  have left : range k ⊆ range D.size := by grind
  have right : Ico k D.size ⊆ range D.size := by grind
  have each (m label) (le : n ≤ m) :
      ∑ f ∈ range k, ∑ g ∈ Ico k D.size, S.total m (D.link (f, label) (g, label)) =
        contract unit D.edges fun M =>
          ∑ ℓ ∈ tuples S.N m, ∑ a, φ ℓ M (nudge ℓ (label, unit a)) := by
    simp only [total, Diagram.link, contract_cons, sum_comm (t := tuples _ _) (s := univ)]
    --> ⊢ (∑ x ∈ range k, ∑ g ∈ Ico k D.size, contract unit D.edges fun M => ∑ y ∈ tuples S.N m, ∑ x_1, S.state.mean (S.product y D.kind (range D.size) (attach (x, label) (unit x_1) (attach (g, label) (unit x_1) M)))) = …
    rw [← sum_product']
    --> ⊢ (∑ x ∈ range k ×ˢ Ico k D.size, contract unit D.edges fun M => ∑ y ∈ tuples S.N m, ∑ x_1, S.state.mean (S.product y D.kind (range D.size) (attach (x.1, label) (unit x_1) (attach (x.2, label) (unit x_1) M)))) = …
    simp only [contract, sum_comm (s := range k ×ˢ Ico k D.size)]
    --> ⊢ ∑ x ∈ range (d ^ D.edges.length), ∑ x_1 ∈ tuples S.N m, ∑ y, ∑ x_2 ∈ range k ×ˢ Ico k D.size, S.state.mean (S.product x_1 D.kind (range D.size) (attach (x_2.1, label) (unit y) (attach (x_2.2, label) (unit y) (arms unit D.edges x)))) = ∑ x ∈ range (d ^ D.edges.length), ∑ ℓ ∈ tuples S.N m, ∑ a, φ ℓ (arms unit D.edges x) (nudge ℓ (label, unit a))
    congr! 3 with σ _ ℓ hℓ a
    --> σ : ℕ;  a✝¹ : σ ∈ range (d ^ D.edges.length);  ℓ : List (Fin S.N);  hℓ : ℓ ∈ tuples S.N m;  a : Fin d
    --> a✝ : a ∈ univ
    --> ⊢ ∑ x ∈ range k ×ˢ Ico k D.size, S.state.mean (S.product ℓ D.kind (range D.size) (attach (x.1, label) (unit a) (attach (x.2, label) (unit a) (arms unit D.edges σ)))) = φ ℓ (arms unit D.edges σ) (nudge ℓ (label, unit a))
    obtain ⟨rfl, distinct⟩ := mem_tuples.1 hℓ
    --> distinct : ℓ.Nodup;  le : n ≤ ℓ.length;  hℓ : ℓ ∈ tuples S.N ℓ.length
    simp only [φ, S.deriv_product fits, left, right, distinct, le, sum_mul_sum, map_sum,
      sum_product]
    --> ⊢ ∑ x ∈ range k, ∑ x_1 ∈ Ico k D.size, S.state.mean (S.product ℓ D.kind (range D.size) (attach (x, label) (unit a) (attach (x_1, label) (unit a) (arms unit D.edges σ)))) = ∑ x ∈ range k, ∑ x_1 ∈ Ico k D.size, S.state.mean (S.product ℓ D.kind (range k) (attach (x, label) (unit a) (arms unit D.edges σ)) * S.product ℓ D.kind (Ico k D.size) (attach (x_1, label) (unit a) (arms unit D.edges σ)))
    simp only [product, ← prod_range_mul_prod_Ico _ hk]
    congr! 6 <;> grind [attach]
  simp only [gradients, each _ _ (le_max_left ..), contract]
  --> ⊢ ∑ x ∈ range (n + 1), ∑ x_1 ∈ range (d ^ D.edges.length), ∑ ℓ ∈ tuples S.N (max n (x + 1)), ∑ a, φ ℓ (arms unit D.edges x_1) (nudge ℓ (x, unit a)) = ∑ x ∈ range (d ^ D.edges.length), ∑ ℓ ∈ tuples S.N n, S.state.mean (∑ a, ∂[(axes d S.N) a] (S.product ℓ D.kind (range k) (arms unit D.edges x)) * ∂[(axes d S.N) a] (S.product ℓ D.kind (Ico k D.size) (arms unit D.edges x)))
  refine sum_comm.trans (sum_congr rfl fun σ _ => ?_)
  --> σ : ℕ;  x✝ : σ ∈ range (d ^ D.edges.length)
  --> ⊢ ∑ x ∈ range (n + 1), ∑ ℓ ∈ tuples S.N (max n (x + 1)), ∑ a, φ ℓ (arms unit D.edges σ) (nudge ℓ (x, unit a)) = ∑ ℓ ∈ tuples S.N n, S.state.mean (∑ a, ∂[(axes d S.N) a] (S.product ℓ D.kind (range k) (arms unit D.edges σ)) * ∂[(axes d S.N) a] (S.product ℓ D.kind (Ico k D.size) (arms unit D.edges σ)))
  rw [sum_range_succ, max_eq_right n.le_succ, sum_tuples_succ,
    sum_comm' (s' := fun _ => range n) (t' := tuples S.N n) (by grind), ← sum_add_distrib]
  --> ⊢ ∑ x ∈ tuples S.N n, (∑ x_1 ∈ range n, ∑ a, φ x (arms unit D.edges σ) (nudge x (x_1, unit a)) + ∑ i ∈ x.toFinsetᶜ, ∑ a, φ (x ++ [i]) (arms unit D.edges σ) (nudge (x ++ [i]) (n, unit a))) = …
  refine sum_congr rfl fun ℓ hℓ => ?_
  --> ℓ : List (Fin S.N);  hℓ : ℓ ∈ tuples S.N n
  --> ⊢ ∑ x ∈ range n, ∑ a, φ ℓ (arms unit D.edges σ) (nudge ℓ (x, unit a)) + ∑ i ∈ ℓ.toFinsetᶜ, ∑ a, φ (ℓ ++ [i]) (arms unit D.edges σ) (nudge (ℓ ++ [i]) (n, unit a)) = …
  rw [map_sum, sum_nudge hℓ (φ ℓ _)]
  --> ⊢ … = ∑ label ∈ range n, ∑ a, φ ℓ (arms unit D.edges σ) (nudge ℓ (label, EuclideanSpace.single a 1)) + ∑ i ∈ ℓ.toFinsetᶜ, ∑ a, φ ℓ (arms unit D.edges σ) (nudge (ℓ ++ [i]) (n, EuclideanSpace.single a 1))
  simp only [φ, S.product_append ((mem_tuples.1 hℓ).1 ▸ fits), left, right]

/-- **Riccati's equation:** `2 P·∇W + ∇P·∇v` has the mean zero, where `W` is the potential. -/
theorem riccati (hV : F.obs = V) (closed : D.IsClosed) (hq : q.1 < D.size)
    (fits : (D.link (D.size, 0) q).Fits n) :
    2 * S.total n ((D.link (D.size, 0) q).push (.potential F)) +
      S.gradients n D.size ((D.link (D.size, 0) q).push .logWave) = 0 := by
  rw [total_push, S.gradients_eq ⟨by exact fits.label, fun f hf => ?_⟩ (by simp)]
  · simp only [contract, Diagram.push_edges, mul_sum, ← sum_add_distrib]
    refine sum_eq_zero fun σ _ => sum_eq_zero fun ℓ hℓ => ?_
    --> σ : ℕ;  x✝ : σ ∈ range (d ^ (D.link (D.size, 0) q).edges.length);  ℓ : List (Fin S.N)
    --> hℓ : ℓ ∈ tuples S.N n  ⊢ (long)
    obtain ⟨i, ℓ, rfl⟩ :=
      ℓ.exists_cons_of_length_pos ((mem_tuples.1 hℓ).1 ▸ fits.label (D.size, 0) (by simp))
    --> i : Fin S.N;  hℓ : i :: ℓ ∈ tuples S.N n  ⊢ (long)
    convert S.state.riccati_parts _ (i, .ofNat d σ) using 6
    --> ⊢ S.jet (i :: ℓ) (Factor.potential F) (arms unit (D.link (D.size, 0) q).edges σ (D.link (D.size, 0) q).size) = ∂[(axes d S.N) (i, Fin.ofNat d σ)] (potential S.N V S.wall)
    · simp [arms, attach, hq.ne', closed.arms_size, jet, nudge, hV]
    --> x✝ : Fin S.N × Fin d;  a✝ : x✝ ∈ univ
    --> ⊢ S.product (i :: ℓ) ….kind (range D.size) (arms unit (D.link (D.size, 0) q).edges σ) = S.product (i :: ℓ) (D.link (D.size, 0) q).kind (range (D.link (D.size, 0) q).size) (arms unit (D.link (D.size, 0) q).edges σ)
    · exact S.product_push (D := D.link _ _) ..
    --> x✝ : Fin S.N × Fin d;  a✝ : x✝ ∈ univ
    --> ⊢ S.product (i :: ℓ) ….kind (Ico D.size ((D.link (D.size, 0) q).push Factor.logWave).size) (arms unit (D.link (D.size, 0) q).edges σ) = S.state.drift (i, Fin.ofNat d σ)
    · simp [arms, attach, hq.ne', closed.arms_size, product, jet_drift]
  --> f : ℕ;  hf : f < ((D.link (D.size, 0) q).push Factor.logWave).size
  --> ⊢ Factor.Fits n (∀ p ∈ ends ….edges, p.1 ≠ f) (((D.link (D.size, 0) q).push Factor.logWave).kind f)
  · obtain lt | rfl := Nat.lt_succ_iff_lt_or_eq.1 hf
    --> lt : f < (D.link (D.size, 0) q).size
    exacts [by simpa only [Diagram.push, lt, ite_true] using fits.kind f lt, by simp [Factor.Fits]]

/-- A new factor between particle 0 and a neighbour. -/
theorem total_two_push (fits : D.Fits 1) : S.total 2 (D.push (.radial F)) =
    contract unit D.edges fun M => ∑ i, ∑ j ∈ {i}ᶜ, S.state.mean
      (S.product [i] D.kind (range D.size) M *
        between i j (F.slope.jet ((M D.size).map (·.2)))) := by
  simp only [total_push, contract, sum_tuples_two, S.jet_radial (fits.arms_label _ _)]
  congr! 5 with σ _ i _ j
  --> σ : ℕ;  a✝² : σ ∈ range (d ^ D.edges.length);  i : Fin S.N;  a✝¹ : i ∈ univ;  j : Fin S.N
  --> a✝ : j ∈ {i}ᶜ
  --> ⊢ S.product [i, j] D.kind (range D.size) (arms unit D.edges σ) = S.product [i] D.kind (range D.size) (arms unit D.edges σ)
  exact S.product_append (ℓ := [i]) fits subset_rfl j

/-- **The force** is a sum over the neighbours, plus that of the wall. We write the wall as the
potential of the kernel `Z = 0`. -/
theorem unfold {Z : Radial} (zero : Z.obs = (0 : Obs (Point d) ℝ)) (bounded : F.IsBounded)
    (fits : D.Fits 1) (some : ∃ p ∈ ends D.edges, p.1 = D.size) :
    S.total 1 (D.push (.potential F)) =
      S.total 2 (D.push (.radial F)) + S.total 1 (D.push (.potential Z)) := by
  have none (M) : (Slope.of (0 : Obs (Point d) ℝ)).jet M = 0 := by
    induction M using Multiset.induction <;> simp [*]
  have eq (F σ) := S.jet_potential (F := F) (fits.arms_label σ D.size) (by grind [arms_eq_zero])
  --> eq : ∀ (F : Radial) (σ : ℕ) (i : Fin S.N), S.jet [i] (Factor.potential F) (arms unit D.edges σ D.size) = share ((Slope.of F.obs).jet (Multiset.map (fun x => x.2) (arms unit D.edges σ D.size))) ((Slope.of S.wall).jet (Multiset.map (fun x => x.2) (arms unit D.edges σ D.size))) i
  rw [S.total_two_push fits]
  --> ⊢ … = (contract unit D.edges fun M => ∑ i, ∑ j ∈ {i}ᶜ, S.state.mean (S.product [i] D.kind (range D.size) M * (between i j) (F.slope.jet (Multiset.map (fun x => x.2) (M D.size))))) + …
  simp [total_push, contract, sum_tuples_one, eq, share, zero, none, bounded.slope_eq, mul_add,
    mul_sum, sum_add_distrib]

/-! ## Products of two features -/

/-- An observable for each particle, and a constant term. -/
abbrev Feature := (Fin S.N → Obs (Config d S.N) ℝ) × ℝ

/-- One jet, at each particle in turn. -/
def feature (k : Factor) (M : Multiset (ℕ × Point d)) : S.Feature := (fun i => S.jet [i] k M, 0)

/-- A bilinear form of the first `k` factors and the others. -/
def paired (B : S.Feature → S.Feature → ℝ) (k : ℕ) (D : Diagram) : ℝ :=
  contract unit D.edges fun M => B (∏ f ∈ range k, S.feature (D.kind f) (M f))
    (∏ f ∈ Ico k D.size, S.feature (D.kind f) (M f))

omit [NeZero d] in
/-- Only the empty product has a constant term. We often write `0 ^ k` for Kronecker's `δ k 0`. -/
theorem prod_feature (kind : ℕ → Factor) (M : Arms (Point d)) :
    ∏ f ∈ s, S.feature (kind f) (M f) = (fun i => S.product [i] kind s M, 0 ^ #s) := by
  simp [feature, ← prod_mk_prod, product, Finset.prod_fn]

omit [NeZero d] in
theorem product_mul (hk : k ≤ n) (kind M) :
    S.product ℓ kind (range k) M * S.product ℓ kind (Ico k n) M = S.product ℓ kind (range n) M :=
  prod_range_mul_prod_Ico _ hk

/-- The form that the limit on crowding makes positive. -/
def roomForm (χ : Obs (Point d) ℝ) (C : ℝ) (P Q : S.Feature) : ℝ :=
  ∑ i, S.room χ C i (P.1 i) (Q.1 i)

/-- **Crowding.** -/
theorem paired_roomForm (closed : D.IsClosed) (fits : D.Fits 1) (hk : k ≤ D.size) (C : ℝ) :
    S.paired (S.roomForm F.obs C) k D =
      S.gradients 1 k D + 2 * (C * S.total 1 D - S.total 2 (D.push (.radial F))) := by
  rw [S.gradients_eq fits hk, S.total_two_push fits]
  --> ⊢ S.paired (S.roomForm F.obs C) k D = (contract unit D.edges fun M => ∑ ℓ ∈ tuples S.N 1, S.state.mean (∑ a, ∂[(axes d S.N) a] (S.product ℓ D.kind (range k) M) * ∂[(axes d S.N) a] (S.product ℓ D.kind (Ico k D.size) M))) + 2 * (C * S.total 1 D - contract unit D.edges fun M => ∑ i, ∑ j ∈ {i}ᶜ, S.state.mean (S.product [i] D.kind (range D.size) M * (between i j) (F.slope.jet (Multiset.map (fun x => x.2) (M D.size)))))
  simp [paired, total, contract, prod_feature, roomForm, room, S.product_mul hk, sum_tuples_one,
    closed.arms_size, sum_add_distrib, ← mul_sum, Radial.slope]

/-- The first `k` factors are at one particle, and the others at any particle, which may be the
same. Between them is the kernel `F`, which counts as the next factor. -/
def spread (F : Radial) (k : ℕ) (D : Diagram) : ℝ :=
  contract unit D.edges fun M => ∑ i, ∑ j, S.state.mean (S.product [i] D.kind (range k) M *
    S.product [j] D.kind (Ico k D.size) M * S.jet [i, j] (.radial F) (M D.size))

/-- **Waves** will make such sums positive. -/
theorem spread_eq (fits : D.Fits 1) (hk : k ≤ D.size) : S.spread F k D =
    S.total 1 (D.push (.radial F)) + S.total 2 ((D.apart k).push (.radial F)) := by
  simp only [spread, total_push, contract, Diagram.apart, List.length_map, sum_tuples_one,
    sum_tuples_two, ← sum_add_distrib]
  refine sum_congr rfl fun σ _ => sum_congr rfl fun i _ => ?_
  --> σ : ℕ;  x✝¹ : σ ∈ range (d ^ D.edges.length);  i : Fin S.N;  x✝ : i ∈ univ  ⊢ (long)
  have more (i j f hf) := S.jet_append (ℓ := [i]) (fits.kind f hf) (fits.arms_label σ f) j
  --> more : ∀ (i j : Fin S.N), ∀ f < D.size, S.jet ([i] ++ [j]) (D.kind f) (arms unit D.edges σ f) = S.jet [i] (D.kind f) (arms unit D.edges σ f)
  --> ⊢ (long)
  have self (M) : S.jet [i, i] (.radial F) M = S.jet [i] (.radial F) M := by simp [jet, gap]
  simp only [Fintype.sum_eq_add_sum_compl i, ← S.product_mul hk, self]
  simp only [product, arms_relabel, right_notMem_Ico, ite_false, Prod.map_id, Multiset.map_id]
  congr! 6 with j _ f hf f hf
  --> j : Fin S.N;  a✝ : j ∈ {i}ᶜ;  f : ℕ;  hf : f ∈ range k
  --> ⊢ S.jet [i] (D.kind f) (arms unit D.edges σ f) = S.jet [i, j] (D.kind f) (Multiset.map (Prod.map (if f ∈ Ico k D.size then ⇑(Equiv.swap 0 1) else id) id) (arms unit D.edges σ f))
  · rw [ite_eq_right (by grind), Prod.map_id, Multiset.map_id]
    --> ⊢ S.jet [i] (D.kind f) (arms unit D.edges σ f) = S.jet [i, j] (D.kind f) (arms unit D.edges σ f)
    exact (more i j f (by grind)).symm
  --> j : Fin S.N;  a✝ : j ∈ {i}ᶜ;  f : ℕ;  hf : f ∈ Ico k D.size
  --> ⊢ S.jet [j] (D.kind f) (arms unit D.edges σ f) = S.jet [i, j] (D.kind f) (Multiset.map (Prod.map (if f ∈ Ico k D.size then ⇑(Equiv.swap 0 1) else id) id) (arms unit D.edges σ f))
  · rw [ite_eq_left hf, jet_swap]
    --> ⊢ S.jet [j] (D.kind f) (arms unit D.edges σ f) = S.jet [j, i] (D.kind f) (arms unit D.edges σ f)
    exact (more j i f (by grind)).symm

/-- The form that the pressure makes positive. For the feature 1, it is least if `t` is the mean
sum of `ζ` over the neighbours. -/
def pressForm (ζ : Obs (Point d) ℝ) (ε t Ω : ℝ) (P Q : S.Feature) : ℝ :=
  ∑ i, ∑ j, S.state.mean (P.1 i * Q.1 j * between i j ζ) + ε * ∑ i, S.state.mean (P.1 i * Q.1 i) -
    t * (P.2 * ∑ i, S.state.mean (Q.1 i) + Q.2 * ∑ i, S.state.mean (P.1 i)) + t ^ 2 * Ω * P.2 * Q.2

/-- **The pressure.** Each power of zero asks whether some product of factors is empty. -/
theorem paired_pressForm (closed : D.IsClosed) (hk : k ≤ D.size) (ε t Ω : ℝ) :
    S.paired (S.pressForm F.obs ε t Ω) k D = S.spread F k D +
      (ε - t * (0 ^ k + 0 ^ (D.size - k))) * S.total 1 D +
        d ^ D.edges.length * 0 ^ D.size * t ^ 2 * Ω := by
  have empty (ℓ M) : S.product ℓ D.kind ∅ M = 1 := rfl
  have bare (i j) : S.jet [i, j] (.radial F) 0 = between i j F.obs := rfl
  simp only [paired, spread, total, contract, prod_feature, pressForm, S.product_mul hk,
    sum_tuples_one, closed.arms_size, bare, sum_add_distrib, sum_sub_distrib, ← mul_sum]
  obtain rfl | lt := hk.eq_or_lt
  --> hk : D.size ≤ D.size  ⊢ (long)
  · obtain h | h := eq_or_ne D.size 0 <;> simp [h] <;> ring
  --> lt : k < D.size  ⊢ (long)
  · obtain rfl | h := eq_or_ne k 0 <;> simp [*, lt.ne_zero, Nat.sub_ne_zero_of_lt lt]
    --> hk : 0 ≤ D.size;  lt : 0 < D.size  ⊢ (long)
    ring

/-! ## Squares of one jet -/

theorem total_power_zero (k : Factor) : S.total 1 (.power k 0 0) = S.N := by
  simp [total, Diagram.power, contract, product, sum_tuples_one, -sum_const]
  --> ⊢ ∑ i, 1 = ↑S.N
  simp

/-- **The energy.** -/
theorem two_mul_internal (hV : F.obs = V) :
    2 * S.internal = S.total 1 (.power .logWave 2 1) + S.total 2 (.power (.radial F) 1 0) := by
  simp only [total, Diagram.power, List.replicate, contract_cons, sum_tuples_one, sum_tuples_two]
  --> ⊢ 2 * S.internal = (contract unit [] fun M => ∑ a, ∑ i, S.state.mean (S.product [i] (fun x => Factor.logWave) (range 2) (attach (0, 0) (unit a) (attach (1, 0) (unit a) M)))) + contract unit [] fun M => ∑ i, ∑ j ∈ {i}ᶜ, S.state.mean (S.product [i, j] (fun x => Factor.radial F) (range 1) M)
  simp [contract, arms, product, prod_range_succ, attach, jet_drift, internal, Ensemble.energy,
    Ensemble.kinetic, potential, share, Fintype.sum_prod_type_right, sq, ← mul_sum]
  --> ⊢ 2 * ((∑ x, ∑ x_1, S.state.mean (S.state.drift (x_1, x) * S.state.drift (x_1, x))) / 2 + 2⁻¹ * ∑ i, ∑ i_1 ∈ {i}ᶜ, S.state.mean ((between i i_1) V)) = ∑ x, ∑ x_1, S.state.mean (S.state.drift (x_1, x) * S.state.drift (x_1, x)) + ∑ x, ∑ x_1 ∈ {x}ᶜ, S.state.mean (S.jet [x, x_1] (Factor.radial F) 0)
  simp [jet, gap, between, Radial.slope, hV]
  --> ⊢ 2 * (… + 2⁻¹ * ∑ i, ∑ i_1 ∈ {i}ᶜ, S.state.mean ((pull (ContinuousLinearMap.proj i - ContinuousLinearMap.proj i_1) 0) V)) = … + ∑ x, ∑ x_1 ∈ {x}ᶜ, S.state.mean ((pull (ContinuousLinearMap.proj x - ContinuousLinearMap.proj x_1) 0) V)
  ring

/-- The first `n` digits of `σ`, as axes. -/
def digits (d : ℕ) [NeZero d] : ℕ → ℕ → Multiset (Fin d)
  | 0, _ => 0
  | n + 1, σ => .ofNat d σ ::ₘ digits d n (σ / d)

theorem card_digits : (digits d n σ).card = n := by induction n generalizing σ <;> simp [digits, *]

theorem arms_replicate {α : Type*} (e : Fin d → α) {f : ℕ} (hf : f < 2) :
    arms e (.replicate n ((0, 0), (1, 0))) σ f = (digits d n σ).map fun a => (0, e a) := by
  induction n generalizing σ <;> interval_cases f <;> simp [List.replicate, arms, digits, attach, *]

/-- **Schwarz's inequality** ends the chain of ever higher derivatives of the potential. The
wall adds at most `δ` to each of those, and we give up one part in 256 to be rid of it. -/
theorem schwarz {χ : Obs (Point d) ℝ} {C δ : ℝ} {h : Radial} (crowd : S.Crowding χ C)
    (pos : ∀ r, 0 ≤ χ r) (flat : S.IsFlat k δ) (hn : n ∈ Icc 1 k) (bounded : h.IsBounded)
    (le : ∀ r, ∑ σ ∈ range (d ^ n), (Slope.of F.obs).jet ((digits d n σ).map unit) r ^ 2 ≤
      h.obs r ^ 2 * χ r) : 255 / 256 * S.total 1 (.power (.potential F) 2 n) ≤
      C * S.total 2 (.power (.radial h) 2 0) + S.total 2 (.power (.radial h) 2 1) +
        255 * d ^ n * δ ^ 2 * S.N := by
  have each (σ i) : 255 / 256 * S.state.mean (S.product [i] (fun _ => .potential F) (range 2)
      (arms unit (.replicate n ((0, 0), (1, 0))) σ)) ≤ 255 * δ ^ 2 + S.state.mean
        ((∑ j ∈ {i}ᶜ, between i j ((Slope.of F.obs).jet ((digits d n σ).map unit))) ^ 2) := by
    rw [← sub_le_iff_le_add, ← smul_eq_mul, ← map_smul, ← map_sub]
    --> ⊢ S.state.mean ((255 / 256) • S.product [i] (fun x => Factor.potential F) (range 2) … - … ^ 2) ≤ 255 * δ ^ 2
    refine S.state.mean_le fun x => ?_
    --> x : Config d S.N  ⊢ … x ≤ 255 * δ ^ 2
    have young (a b : ℝ) (hb : |b| ≤ δ) :
        255 / 256 * ((a + b) * (a + b)) ≤ 255 * δ ^ 2 + a ^ 2 := by
      nlinarith [sq_nonneg (a - 255 * b), abs_le.1 hb]
    have eq := S.jet_potential (F := F) (M := (digits d n σ).map fun a => (0, unit a))
      (Multiset.forall_mem_map_iff.2 fun _ _ => one_pos) (by cases n <;> simp_all [digits]) i
    --> eq : S.jet [i] (Factor.potential F) (Multiset.map (fun a => (0, unit a)) (digits d n σ)) = share ((Slope.of F.obs).jet (Multiset.map (fun x => x.2) (Multiset.map (fun a => (0, unit a)) (digits d n σ)))) ((Slope.of S.wall).jet (Multiset.map (fun x => x.2) (Multiset.map (fun a => (0, unit a)) (digits d n σ)))) i
    simpa [product, prod_range_succ, arms_replicate, eq, share] using
      young _ _ (flat (digits d n σ) (by rwa [card_digits]) (x i))
  --> each : ∀ (σ : ℕ) (i : Fin S.N), 255 / 256 * S.state.mean (S.product [i] (fun x => Factor.potential F) (range 2) (arms unit (List.replicate n ((0, 0), 1, 0)) σ)) ≤ 255 * δ ^ 2 + S.state.mean ((∑ j ∈ {i}ᶜ, (between i j) ((Slope.of F.obs).jet (Multiset.map unit (digits d n σ)))) ^ 2)
  rw [total, contract]
  --> ⊢ 255 / 256 * ∑ σ ∈ range (d ^ ….edges.length), ∑ ℓ ∈ tuples S.N 1, S.state.mean (S.product ℓ (Diagram.power (Factor.potential F) 2 n).kind (range (Diagram.power (Factor.potential F) 2 n).size) (arms unit (Diagram.power (Factor.potential F) 2 n).edges σ)) ≤ …
  simp only [sum_tuples_one, mul_sum, Diagram.power, List.length_replicate]
  --> ⊢ ∑ x ∈ range (d ^ n), ∑ i, 255 / 256 * S.state.mean (S.product [i] (fun x => Factor.potential F) (range 2) (arms unit (List.replicate n ((0, 0), 1, 0)) x)) ≤ C * S.total 2 { size := 2, kind := fun x => Factor.radial h, edges := List.replicate 0 ((0, 0), 1, 0) } + S.total 2 { size := 2, kind := fun x => Factor.radial h, edges := List.replicate 1 ((0, 0), 1, 0) } + 255 * ↑d ^ n * δ ^ 2 * ↑S.N
  grw [each, sum_comm]
  --> ⊢ ∑ y, ∑ x ∈ range (d ^ n), (255 * δ ^ 2 + S.state.mean ((∑ j ∈ {y}ᶜ, (between y j) ((Slope.of F.obs).jet (Multiset.map unit (digits d n x)))) ^ 2)) ≤ …
  simp only [sum_add_distrib, ← map_sum S.state.mean _ (range _)]
  --> ⊢ ∑ x, ∑ x ∈ range (d ^ n), 255 * δ ^ 2 + ∑ x, S.state.mean (∑ x_1 ∈ range (d ^ n), (∑ j ∈ {x}ᶜ, (between x j) ((Slope.of F.obs).jet (Multiset.map unit (digits d n x_1)))) ^ 2) ≤ …
  grw [crowd.schwarz pos le]
  --> ⊢ … + ∑ x, ∑ j ∈ {x}ᶜ, S.state.mean ((between x j) (C • h.obs ^ 2 + ∑ k, ∂[EuclideanSpace.single k 1] h.obs ^ 2)) ≤ …
  simp only [total, List.replicate, contract_cons, sum_comm (t := tuples _ _) (s := univ)]
  --> ⊢ … ≤ ((C * contract unit [] fun M => ∑ x ∈ tuples S.N 2, S.state.mean (S.product x (fun x => Factor.radial h) (range 2) M)) + contract unit [] fun M => ∑ y ∈ tuples S.N 2, ∑ x, S.state.mean (S.product y (fun x => Factor.radial h) (range 2) (attach (0, 0) (unit x) (attach (1, 0) (unit x) M)))) + 255 * ↑d ^ n * δ ^ 2 * ↑S.N
  simp [sum_tuples_two, contract, arms, product, prod_range_succ, attach, jet, gap, between, sense,
    bounded.slope_eq, sum_add_distrib, ← mul_sum, sq]
  linarith

end Fluid

end

end Jellium.Pairs

end Pairs.Rules

section Pairs.Squares

/-! # When a sum of diagrams is nonnegative

On distinct particles, it is enough that the sum is a nonnegative polynomial in the jets, at each
distance along the first axis. A sum over all pairs, equal or not, is an integral over plane waves,
and there it is enough to test each wave number along that axis. -/

open Finset MeasureTheory Real
open Numerics (psd)
open scoped RealInnerProductSpace

namespace Jellium.Pairs

open Ground

/-! ## Positive forms -/

variable {A ι : Type*} [AddCommGroup A] [Module ℝ A] {d n : ℕ} {Q : ℕ → ℕ → ℝ}

/-- A symmetric bilinear form with no negative square. -/
structure IsPositiveForm (B : A → A → ℝ) : Prop where
  symm (P Q : A) : B P Q = B Q P
  linear (P : A) : IsLinearMap ℝ (B P)
  nonneg (P : A) : 0 ≤ B P P

/-- The product of two positive matrices has a nonnegative trace. -/
theorem IsPositiveForm.sum_nonneg {B : A → A → ℝ} (h : IsPositiveForm B) (hQ : psd n Q)
    (P : ℕ → A) : 0 ≤ ∑ a ∈ range n, ∑ b ∈ range n, Q a b * B (P a) (P b) := by
  have expand (R) (x : Fin n → ℝ) : B R (∑ a, x a • P a) = ∑ a, x a * B (P a) R := by
    simp only [h.symm _ R, ← (h.linear R).mk'_apply, map_sum, map_smul, smul_eq_mul]
  obtain ⟨m, v, eq⟩ := Matrix.posSemidef_iff_eq_sum_vecMulVec.1 <|
    .of_dotProduct_mulVec_nonneg (M := .of fun a b : Fin n => B (P b) (P a))
      (Matrix.ext fun _ _ => h.symm ..) fun x => by
        --> x : Fin n → ℝ  ⊢ 0 ≤ star x ⬝ᵥ (Matrix.of fun a b => B (P ↑b) (P ↑a)).mulVec x
        simpa [expand, dotProduct, Matrix.mulVec, mul_comm] using h.nonneg (∑ a, x a • P a)
  --> m : ℕ;  v : Fin m → Fin n → ℝ
  --> eq : (Matrix.of fun a b => B (P ↑b) (P ↑a)) = ∑ i, Matrix.vecMulVec (v i) (star (v i))
  replace eq (a b : Fin n) : B (P a) (P b) = ∑ k, v k b * v k a := by
    simpa [Matrix.sum_apply, Matrix.vecMulVec] using congr($eq b a)
  simp only [sum_range, eq, mul_sum]
  --> ⊢ 0 ≤ ∑ x, ∑ x_1, ∑ i, Q ↑x ↑x_1 * (v i x_1 * v i x)
  refine sum_comm_cycle.ge.trans' (Finset.sum_nonneg fun k _ => ?_)
  --> k : Fin m;  x✝ : k ∈ univ  ⊢ 0 ≤ ∑ x, ∑ y, Q ↑x ↑y * (v k y * v k x)
  simpa [sum_range, Fin.val_injective, mul_assoc, mul_comm, mul_left_comm] using
    hQ (Function.extend Fin.val (v k) 0)

/-- The squared amplitude of a wave, in which the feature `a` has the extra phase `α a`. -/
theorem sum_cos_nonneg [Fintype ι] (hQ : psd n Q) (P : ℕ → ι → ℝ) (θ : ι → ℝ) (α : ℕ → ℝ) :
    0 ≤ ∑ a ∈ range n, ∑ b ∈ range n,
      Q a b * ∑ i, ∑ j, P a i * P b j * cos (θ i + α a - (θ j + α b)) := by
  refine (add_nonneg (hQ fun a => ∑ i, P a i * cos (θ i + α a))
    (hQ fun a => ∑ i, P a i * sin (θ i + α a))).trans_eq ?_
  --> ⊢ ∑ i ∈ range n, ∑ j ∈ range n, (∑ i_1, P i i_1 * cos (θ i_1 + α i)) * Q i j * ∑ i, P j i * cos (θ i + α j) + ∑ i ∈ range n, ∑ j ∈ range n, (∑ i_1, P i i_1 * sin (θ i_1 + α i)) * Q i j * ∑ i, P j i * sin (θ i + α j) = …
  simp only [sum_mul]
  --> ⊢ ∑ x ∈ range n, ∑ x_1 ∈ range n, ∑ i, P x i * cos (θ i + α x) * Q x x_1 * ∑ i, P x_1 i * cos (θ i + α x_1) + ∑ x ∈ range n, ∑ x_1 ∈ range n, ∑ i, P x i * sin (θ i + α x) * Q x x_1 * ∑ i, P x_1 i * sin (θ i + α x_1) = …
  simp only [mul_sum, ← sum_add_distrib, cos_sub]
  --> ⊢ ∑ x ∈ range n, ∑ x_1 ∈ range n, ∑ x_2, ∑ x_3, (P x x_2 * cos (θ x_2 + α x) * Q x x_1 * (P x_1 x_3 * cos (θ x_3 + α x_1)) + P x x_2 * sin (θ x_2 + α x) * Q x x_1 * (P x_1 x_3 * sin (θ x_3 + α x_1))) = ∑ x ∈ range n, ∑ x_1 ∈ range n, ∑ x_2, ∑ i, Q x x_1 * (P x x_2 * P x_1 i * (cos (θ x_2 + α x) * cos (θ i + α x_1) + sin (θ x_2 + α x) * sin (θ i + α x_1)))
  congr! 4
  --> a✝³ : x✝³ ∈ range n;  a✝² : x✝² ∈ range n;  x✝¹ : ι;  a✝¹ : x✝¹ ∈ univ;  x✝ : ι;  a✝ : x✝ ∈ univ
  --> ⊢ P x✝³ x✝¹ * cos (θ x✝¹ + α x✝³) * Q x✝³ x✝² * (P x✝² x✝ * cos (θ x✝ + α x✝²)) + P x✝³ x✝¹ * sin (θ x✝¹ + α x✝³) * Q x✝³ x✝² * (P x✝² x✝ * sin (θ x✝ + α x✝²)) = Q x✝³ x✝² * (P x✝³ x✝¹ * P x✝² x✝ * (cos (θ x✝¹ + α x✝³) * cos (θ x✝ + α x✝²) + sin (θ x✝¹ + α x✝³) * sin (θ x✝ + α x✝²)))
  ring

variable {V χ ζ κ : Obs (Point d) ℝ} {S : Fluid V}

/-- The limit on crowding, as a positive form. -/
theorem Fluid.Crowding.isPositiveForm {C : ℝ} (h : S.Crowding χ C) :
    IsPositiveForm (S.roomForm χ C) where
  symm P Q := by simp only [roomForm, room, mul_comm (P.1 _), mul_comm (∂[_] (P.1 _))]
  linear P := by
    --> ⊢ IsLinearMap ℝ (S.roomForm χ C P)
    constructor <;> intros <;>
      simp [roomForm, room, mul_add, add_mul, sum_add_distrib, ← mul_sum] <;> ring
  nonneg P := sum_nonneg fun i _ => h i _

/-- The pressure, as a positive form. We divide the weights by their constant term. -/
theorem Fluid.IsPressed.isPositiveForm {ε Ω : ℝ} (h : S.IsPressed ζ ε Ω) (even : ∀ r, ζ (-r) = ζ r)
    (t : ℝ) : IsPositiveForm (S.pressForm ζ ε t Ω) where
  symm P Q := by
    --> ⊢ S.pressForm ζ ε t Ω P Q = S.pressForm ζ ε t Ω Q P
    have symm (i j) : P.1 i * Q.1 j * between i j ζ = Q.1 j * P.1 i * between j i ζ := by
      ext x; /-> x : Config d S.N  ⊢ (P.1 i * Q.1 j * (between i j) ζ) x = (Q.1 j * P.1 i * (between j i) ζ) x -/ simp [← even (x i - x j), mul_comm]
    rw [pressForm, pressForm, sum_comm, mul_right_comm, add_comm (P.2 * _)]
    --> ⊢ ∑ y, ∑ x, S.state.mean (P.1 x * Q.1 y * (between x y) ζ) + ε * ∑ i, S.state.mean (P.1 i * Q.1 i) - t * (Q.2 * ∑ i, S.state.mean (P.1 i) + P.2 * ∑ i, S.state.mean (Q.1 i)) + t ^ 2 * Ω * Q.2 * P.2 = ∑ i, ∑ j, S.state.mean (Q.1 i * P.1 j * (between i j) ζ) + ε * ∑ i, S.state.mean (Q.1 i * P.1 i) - t * (Q.2 * ∑ i, S.state.mean (P.1 i) + P.2 * ∑ i, S.state.mean (Q.1 i)) + t ^ 2 * Ω * Q.2 * P.2
    congr! 5 <;> simp only [symm, mul_comm]
  linear P := by
    --> ⊢ IsLinearMap ℝ (S.pressForm ζ ε t Ω P)
    constructor <;> intros <;>
      simp [pressForm, mul_add, add_mul, sum_add_distrib, ← mul_sum] <;> ring
  nonneg P := by
    --> ⊢ 0 ≤ S.pressForm ζ ε t Ω P P
    suffices ∀ s, 0 ≤ S.pressForm ζ ε s Ω (P.1, 1) (P.1, 1) from
      (this (t * P.2)).trans_eq (by simp only [pressForm]; ring)
    refine (dense_compl_singleton 0).induction (fun s (hs : s ≠ 0) => ?_)
      (isClosed_le (by fun_prop) (by unfold pressForm; /-> ⊢ Continuous fun x => ∑ i, ∑ j, S.state.mean ((P.1, 1).1 i * (P.1, 1).1 j * (between i j) ζ) + ε * ∑ i, S.state.mean ((P.1, 1).1 i * (P.1, 1).1 i) - x * ((P.1, 1).2 * ∑ i, S.state.mean ((P.1, 1).1 i) + (P.1, 1).2 * ∑ i, S.state.mean ((P.1, 1).1 i)) + x ^ 2 * Ω * (P.1, 1).2 * (P.1, 1).2 -/ fun_prop))
    --> s : ℝ;  hs : s ≠ 0
    refine (mul_nonneg (sq_nonneg s) (sub_nonneg.2 (h (s⁻¹ • P.1)))).trans_eq ?_
    --> ⊢ s ^ 2 * (Ω - S.state.mean (∑ i, (2 * (s⁻¹ • P.1) i - ε • (s⁻¹ • P.1) i ^ 2 - ∑ j, (s⁻¹ • P.1) i * (s⁻¹ • P.1) j * (between i j) ζ))) = …
    simp [pressForm, sq, S.state.mean_two_mul, ← mul_sum]
    --> ⊢ s * s * (Ω - (s⁻¹ * (2 * ∑ i, S.state.mean (P.1 i)) - ε * (s⁻¹ * (s⁻¹ * ∑ i, S.state.mean (P.1 i * P.1 i))) - s⁻¹ * (s⁻¹ * ∑ i, ∑ i_1, S.state.mean (P.1 i * P.1 i_1 * (between i i_1) ζ)))) = ∑ x, ∑ x_1, S.state.mean (P.1 x * P.1 x_1 * (between x x_1) ζ) + ε * ∑ i, S.state.mean (P.1 i * P.1 i) - s * (∑ i, S.state.mean (P.1 i) + ∑ i, S.state.mean (P.1 i)) + s * s * Ω
    field

/-! ## Plane waves -/

/-- A jet at `x` of the wave `cos ⟪k, ·⟫`. -/
noncomputable def waveJet (k x : Point d) (M : Multiset (Point d)) : ℝ :=
  (M.map (⟪k, ·⟫)).prod * cos (⟪k, x⟫ + M.card * (π / 2))

theorem abs_waveJet_le (k x : Point d) (M : Multiset (Point d)) :
    |waveJet k x M| ≤ ‖k‖ ^ M.card * (M.map norm).prod := by
  grw [waveJet, abs_mul, abs_cos_le_one, mul_one]
  --> ⊢ |(Multiset.map (fun x => ⟪k, x⟫) M).prod| ≤ ‖k‖ ^ M.card * (Multiset.map Norm.norm M).prod
  induction M using Multiset.induction with
  --> ⊢ |(Multiset.map (fun x => ⟪k, x⟫) 0).prod| ≤ ‖k‖ ^ Multiset.card 0 * (Multiset.map Norm.norm 0).prod
  | empty => simp
  | cons y M ih =>
    --> y : Point d
    --> ih : |(Multiset.map (fun x => ⟪k, x⟫) M).prod| ≤ ‖k‖ ^ M.card * (Multiset.map Norm.norm M).prod
    --> ⊢ |(Multiset.map (fun x => ⟪k, x⟫) (y ::ₘ M)).prod| ≤ ‖k‖ ^ (y ::ₘ M).card * (Multiset.map Norm.norm (y ::ₘ M)).prod
    simp only [Multiset.map_cons, Multiset.prod_cons, Multiset.card_cons]
    --> ⊢ |⟪k, y⟫ * (Multiset.map (fun x => ⟪k, x⟫) M).prod| ≤ ‖k‖ ^ (M.card + 1) * (‖y‖ * (Multiset.map Norm.norm M).prod)
    grw [abs_mul, abs_real_inner_le_norm, ih, pow_succ', mul_mul_mul_comm]

/-- If a spectrum has all its moments, then we may differentiate each wave. -/
theorem jet_eq_integral {g : Point d → ℝ} (h : HasSpectrum κ g)
    (moments : ∀ n, Integrable fun k => g k * ‖k‖ ^ n) (M : Multiset (Point d)) (x : Point d) :
    (Integrable fun k => g k * waveJet k x M) ∧
      (Slope.of κ).jet M x = ∫ k, g k * waveJet k x M := by
  have le (M x k) : ‖g k * waveJet k x M‖ ≤ ‖g k * ‖k‖ ^ M.card‖ * (M.map norm).prod := by
    grw [norm_mul, norm_eq_abs (waveJet ..), abs_waveJet_le]
    --> ⊢ ‖g k‖ * (‖k‖ ^ M.card * (Multiset.map Norm.norm M).prod) ≤ …
    simp [mul_assoc]
  have int (M x) : Integrable fun k => g k * waveJet k x M :=
    ((moments _).norm.mul_const _).mono' (h.1.1.mul (Continuous.aestronglyMeasurable
      (by unfold waveJet; fun_prop))) (.of_forall (le M x))
  use int M x
  --> ⊢ ((Slope.of κ).jet M) x = ∫ (k : Point d), g k * waveJet k x M
  induction M using Multiset.induction generalizing x with
  --> ⊢ ((Slope.of κ).jet 0) x = ∫ (k : Point d), g k * waveJet k x 0
  | empty => simpa [waveJet] using h.eq x
  | cons y M ih =>
    --> y : Point d;  ih : ∀ (x : Point d), ((Slope.of κ).jet M) x = ∫ (k : Point d), g k * waveJet k x M
    --> ⊢ ((Slope.of κ).jet (y ::ₘ M)) x = ∫ (k : Point d), g k * waveJet k x (y ::ₘ M)
    have slope := ((Slope.of κ).jet M).hasDerivAt x y 0
    --> slope : HasDerivAt (fun t => ((Slope.of κ).jet M) (x + t • y)) ((∂[y] ((Slope.of κ).jet M)) (x + 0 • y)) 0
    simp only [ih] at slope
    --> slope : HasDerivAt (fun t => ∫ (k : Point d), g k * waveJet k (x + t • y) M) … 0
    have waves := hasDerivAt_integral_of_dominated_loc_of_deriv_le (x₀ := (0 : ℝ)) Filter.univ_mem
      (.of_forall fun t => (int M (x + t • y)).1) (int ..)
      (F' := fun t k => g k * waveJet k (x + t • y) (y ::ₘ M)) (int ..).1
      (.of_forall fun _ _ _ => le ..) ((moments _).norm.mul_const _) <| .of_forall fun k t _ => by
        --> k : Point d;  t : ℝ;  x✝ : t ∈ Set.univ
        --> ⊢ HasDerivAt (fun x_1 => g k * waveJet k (x + x_1 • y) M) (g k * waveJet k (x + t • y) (y ::ₘ M)) t
        simp only [waveJet, inner_add_right, inner_smul_right]
        --> ⊢ HasDerivAt (fun x_1 => g k * ((Multiset.map (fun x => ⟪k, x⟫) M).prod * cos (⟪k, x⟫ + x_1 * ⟪k, y⟫ + ↑M.card * (π / 2)))) (g k * ((Multiset.map (fun x => ⟪k, x⟫) (y ::ₘ M)).prod * cos (⟪k, x⟫ + t * ⟪k, y⟫ + ↑(y ::ₘ M).card * (π / 2)))) t
        refine (((((hasDerivAt_mul_const _).const_add _).add_const _).cos.const_mul _).congr_deriv
          ?_).const_mul _
        --> ⊢ … * (-sin (⟪k, x⟫ + t * ⟪k, y⟫ + ↑M.card * (π / 2)) * ⟪k, y⟫) = … * …
        simp [add_mul, ← add_assoc, cos_add_pi_div_two]
        --> ⊢ … * (… * ⟪k, y⟫) = ⟪k, y⟫ * (Multiset.map (fun x => ⟪k, x⟫) M).prod * sin (⟪k, x⟫ + t * ⟪k, y⟫ + ↑M.card * (π / 2))
        ring
    --> waves : Integrable (fun k => g k * waveJet k (x + 0 • y) (y ::ₘ M)) volume ∧ HasDerivAt (fun n => ∫ (a : Point d), g a * waveJet a (x + n • y) M) (∫ (a : Point d), g a * waveJet a (x + 0 • y) (y ::ₘ M)) 0
    simpa using slope.unique waves.2

variable [NeZero d] {r : ℝ} {F : Radial} {e : Frame d}

/-- On the first axis, a jet of a radial function has this factor, which is an integer. -/
noncomputable def multiplicity (M : Multiset (ℕ × Fin d)) : ℝ :=
  (M.map (sense ·.1)).prod * ways (M.map (·.2))

/-- The jets of a wave along that axis have the same factor, and those across it vanish. -/
theorem waveJet_axis (x : Point d) (M : Multiset (ℕ × Fin d)) :
    waveJet (r • e 0) x (M.map fun p => sense p.1 • e p.2) =
      multiplicity M * (0 ^ across (M.map (·.2)) * r ^ (M.map (·.2)).count 0) *
        cos (⟪r • e 0, x⟫ + M.card * (π / 2)) := by
  suffices ∀ M : Multiset (Fin d),
      (M.map (⟪r • e 0, e ·⟫)).prod = ways M * (0 ^ across M * r ^ M.count 0) by
    --> this : ∀ (M : Multiset (Fin d)), (Multiset.map (fun x => ⟪r • e 0, e x⟫) M).prod = ↑(ways M) * (0 ^ across M * r ^ Multiset.count 0 M)
    rw [multiplicity, mul_assoc (Multiset.prod _), ← this]
    --> ⊢ … = (Multiset.map (fun x => sense x.1) M).prod * (Multiset.map (fun x => ⟪r • e 0, e x⟫) (Multiset.map (fun x => x.2) M)).prod * …
    simp [waveJet, inner_smul_right]
  intro M
  --> M : Multiset (Fin d)
  induction M using Multiset.induction with
  --> M : Multiset (ℕ × Fin d)
  --> ⊢ (Multiset.map (fun x => ⟪r • e 0, e x⟫) 0).prod = ↑(ways 0) * (0 ^ across 0 * r ^ Multiset.count 0 0)
  | empty => simp [ways, across, pairings]
  | cons a M ih =>
    --> a : Fin d
    --> ih : (Multiset.map (fun x => ⟪r • e 0, e x⟫) M).prod = ↑(ways M) * (0 ^ across M * r ^ Multiset.count 0 M)
    --> ⊢ (Multiset.map (fun x => ⟪r • e 0, e x⟫) (a ::ₘ M)).prod = ↑(ways (a ::ₘ M)) * (0 ^ across (a ::ₘ M) * r ^ Multiset.count 0 (a ::ₘ M))
    rw [Multiset.map_cons, Multiset.prod_cons, ih, real_inner_smul_left, e.inner_eq_ite, ways_cons]
    --> ⊢ (r * if 0 = a then 1 else 0) * (↑(ways M) * (0 ^ across M * r ^ Multiset.count 0 M)) = ↑(if a = 0 then ways M else Multiset.count a M * ways (M.erase a)) * …
    obtain rfl | ne := eq_or_ne a 0
    --> ⊢ (r * if 0 = 0 then 1 else 0) * … = ↑(if 0 = 0 then ways M else Multiset.count 0 M * ways (M.erase 0)) * (0 ^ across (0 ::ₘ M) * r ^ Multiset.count 0 (0 ::ₘ M))
    · simp [across_cons_zero]; /-> ⊢ r * … = ↑(ways M) * (0 ^ across M * r ^ (Multiset.count 0 M + 1)) -/ ring
    --> ne : a ≠ 0
    by_cases mem : a ∈ M
    --> mem : a ∈ M
    · obtain ⟨M, rfl⟩ := M.exists_cons_of_mem mem
      --> ih : (Multiset.map (fun x => ⟪r • e 0, e x⟫) (a ::ₘ M)).prod = ↑(ways (a ::ₘ M)) * (0 ^ across (a ::ₘ M) * r ^ Multiset.count 0 (a ::ₘ M))
      --> mem : a ∈ a ::ₘ M
      --> ⊢ (r * if 0 = a then 1 else 0) * (↑(ways (a ::ₘ M)) * …) = ↑(if a = 0 then ways (a ::ₘ M) else Multiset.count a (a ::ₘ M) * ways ((a ::ₘ M).erase a)) * (0 ^ across (a ::ₘ a ::ₘ M) * r ^ Multiset.count 0 (a ::ₘ a ::ₘ M))
      simp [ne.symm, across_cons_cons ne]
    --> mem : a ∉ M
    · simp [ne, ne.symm, mem]

/-- `F` is the kernel whose symbol has the `n` coefficients `q`. -/
structure Radial.HasSymbol (F : Radial) (d n : ℕ) (q : ℕ → ℝ) : Prop where
  bounded : F.IsBounded
  eq : ⇑F.obs = ofSymbol (d := d) n q

namespace Fluid

variable (S) {s : Finset ι} {c : ι → ℝ} {D : ι → Diagram}

/-- The jets of factor `f` in `spread`, if its kernel is a wave with the amplitude `a`. -/
noncomputable def echo (x : Config d S.N) (y : Point d) (a : ℝ) (k : ℕ) (D : Diagram)
    (i j : Fin S.N) (f : ℕ) (M : Multiset (ℕ × Point d)) : ℝ :=
  if f < D.size then S.jet [if f < k then i else j] (D.kind f) M x
  else a * waveJet y (x i - x j) (M.map fun p => sense p.1 • p.2)

/-- A wave's term is the same in every frame. -/
theorem contract_echo {k : ℕ} {D : Diagram} (hk : k ≤ D.size)
    (closed : ∀ p ∈ ends D.edges, p.1 < D.size + 1) (x y a i j) :
    (contract e D.edges fun M => ∏ f ∈ range (D.size + 1), S.echo x y a k D i j f (M f)) =
      contract unit D.edges fun M => S.product [i] D.kind (range k) M x *
        S.product [j] D.kind (Ico k D.size) M x *
          (a * waveJet y (x i - x j) ((M D.size).map fun p => sense p.1 • p.2)) := by
  rw [← contract_prod _ e _ closed fun f label M => ?_]
  --> ⊢ (contract (fun x => EuclideanSpace.single x 1) D.edges …) = …
  · simp only [prod_range_succ, ← prod_range_mul_prod_Ico _ hk, product, _root_.prod_apply]
    --> ⊢ (contract … D.edges fun M => ((∏ f ∈ range k, S.echo x y a k D i j f (M f)) * ∏ f ∈ Ico k D.size, S.echo x y a k D i j f (M f)) * S.echo x y a k D i j D.size (M D.size)) = contract unit D.edges fun M => ((∏ i_1 ∈ range k, (S.jet [i] (D.kind i_1) (M i_1)) x) * ∏ i ∈ Ico k D.size, (S.jet [j] (D.kind i) (M i)) x) * …
    congr! 5 <;> grind [echo]
  --> f label : ℕ;  M : Multiset (ℕ × Point d)
  --> ⊢ IsLinearMap ℝ fun y_1 => S.echo x y a k D i j f ((label, y_1) ::ₘ M)
  by_cases h : f < D.size <;> simp only [echo, h, ite_true, ite_false, S.isLinearMap_jet]
  --> h : ¬f < D.size
  --> ⊢ IsLinearMap ℝ fun y_1 => a * waveJet y (x i - x j) (Multiset.map (fun p => sense p.1 • p.2) ((label, y_1) ::ₘ M))
  constructor <;> intros <;> simp [waveJet, inner_add_right, inner_smul_right] <;> ring

/-- **It is enough to test each wave number `r`.** -/
theorem sum_spread_nonneg {F : ι → Radial} {n k : ι → ℕ} {q : ι → ℕ → ℝ}
    (symbol : ∀ t ∈ s, (F t).HasSymbol d (n t) (q t)) (hk : ∀ t ∈ s, k t ≤ (D t).size)
    (closed : ∀ t ∈ s, ∀ p ∈ ends (D t).edges, p.1 < (D t).size + 1)
    (h : ∀ x (e : Frame d), ∀ r ≥ (0 : ℝ), 0 ≤ ∑ t ∈ s, c t * ∑ i, ∑ j,
      contract e (D t).edges fun M => ∏ f ∈ range ((D t).size + 1),
        S.echo x (r • e 0) (∑ m ∈ range (n t), q t m * r ^ m) (k t) (D t) i j f (M f)) :
    0 ≤ ∑ t ∈ s, c t * S.spread (F t) (k t) (D t) := by
  simp only [spread, contract, ← map_sum, ← smul_eq_mul (c _), ← map_smul]
  --> ⊢ 0 ≤ S.state.mean (∑ x ∈ s, c x • ∑ x_1 ∈ range (d ^ (D x).edges.length), ∑ x_2, ∑ x_3, S.product [x_2] (D x).kind (range (k x)) (arms unit (D x).edges x_1) * S.product [x_3] (D x).kind (Ico (k x) (D x).size) (arms unit (D x).edges x_1) * S.jet [x_2, x_3] (Factor.radial (F x)) (arms unit (D x).edges x_1 (D x).size))
  refine S.state.le_mean fun x => ?_
  -- Write each kernel as an integral of waves.
  --> x : Config d S.N
  --> ⊢ 0 ≤ (∑ x ∈ s, c x • ∑ x_1 ∈ range (d ^ (D x).edges.length), ∑ x_2, ∑ x_3, S.product [x_2] (D x).kind (range (k x)) (arms unit (D x).edges x_1) * S.product [x_3] (D x).kind (Ico (k x) (D x).size) (arms unit (D x).edges x_1) * S.jet [x_2, x_3] (Factor.radial (F x)) (arms unit (D x).edges x_1 (D x).size)) x
  have waves (t : s) := jet_eq_integral ((symbol t t.2).eq ▸ hasSpectrum_ofSymbol (n t) (q t))
    fun m => by
      --> t : ↥s;  m : ℕ
      --> ⊢ Integrable (fun k => (damping k * ∑ i ∈ range (n ↑t), q (↑t) i * ‖k‖ ^ i) * ‖k‖ ^ m) volume
      simp only [mul_sum, sum_mul, mul_left_comm _ (q ..), mul_assoc, ← pow_add]
      --> ⊢ Integrable (fun k => ∑ x ∈ range (n ↑t), q (↑t) x * (damping k * ‖k‖ ^ (x + m))) volume
      exact integrable_finsetSum _ fun _ _ => (integrable_damping_mul _).const_mul _
  --> waves : ∀ (t : ↥s) (M : Multiset (Point d)) (x : Point d), Integrable (fun k => (damping k * ∑ i ∈ range (n ↑t), q (↑t) i * ‖k‖ ^ i) * waveJet k x M) volume ∧ ((Slope.of (F ↑t).obs).jet M) x = ∫ (k : Point d), (damping k * ∑ i ∈ range (n ↑t), q (↑t) i * ‖k‖ ^ i) * waveJet k x M
  have slope (t : s) := (symbol t t.2).bounded.slope_eq (E := Point d)
  --> slope : ∀ (t : ↥s), (F ↑t).slope = Slope.of (F ↑t).obs
  rw [← sum_coe_sort]
  --> ⊢ 0 ≤ (∑ i, c ↑i • ∑ x ∈ range (d ^ (D ↑i).edges.length), ∑ x_1, ∑ x_2, S.product [x_1] (D ↑i).kind (range (k ↑i)) (arms unit (D ↑i).edges x) * S.product [x_2] (D ↑i).kind (Ico (k ↑i) (D ↑i).size) (arms unit (D ↑i).edges x) * S.jet [x_1, x_2] (Factor.radial (F ↑i)) (arms unit (D ↑i).edges x (D ↑i).size)) x
  simp only [_root_.sum_apply, smul_apply, mul_apply, jet, slope, Obs.pull_apply, (waves ..).2,
    smul_eq_mul]
  have int (t M x) := (waves t M x).1
  --> int : ∀ (t : ↥s) (M : Multiset (Point d)) (x : Point d), Integrable (fun k => (damping k * ∑ i ∈ range (n ↑t), q (↑t) i * ‖k‖ ^ i) * waveJet k x M) volume
  --> ⊢ (long)
  simp (disch := intros; fun_prop) only [← integral_const_mul, ← integral_finsetSum]
  refine integral_nonneg fun y => ?_
  -- For each wave, turn the first axis along it.
  --> y : Point d
  --> ⊢ 0 y ≤ ∑ i, c ↑i * ∑ i_1 ∈ range (d ^ (D ↑i).edges.length), ∑ i_2, ∑ i_3, (S.product [i_2] (D ↑i).kind (range (k ↑i)) (arms unit (D ↑i).edges i_1)) x * (S.product [i_3] (D ↑i).kind (Ico (k ↑i) (D ↑i).size) (arms unit (D ↑i).edges i_1)) x * ((damping y * ∑ i_4 ∈ range (n ↑i), q (↑i) i_4 * ‖y‖ ^ i_4) * waveJet y ((gap [i_2, i_3]) x + 0) (Multiset.map (fun p => sense p.1 • p.2) (arms unit (D ↑i).edges i_1 (D ↑i).size)))
  obtain ⟨e, axis⟩ := exists_frame y
  --> e : Frame d;  axis : y = ‖y‖ • e 0
  refine (mul_nonneg (damping_pos y).le (h x e _ (norm_nonneg y))).trans_eq ?_
  --> ⊢ (damping y * ∑ t ∈ s, c t * ∑ i, ∑ j, contract (⇑e) (D t).edges fun M => ∏ f ∈ range ((D t).size + 1), S.echo x (‖y‖ • e 0) (∑ m ∈ range (n t), q t m * ‖y‖ ^ m) (k t) (D t) i j f (M f)) = …
  rw [← axis, ← sum_coe_sort, mul_sum]
  --> ⊢ ∑ i, damping y * (c ↑i * ∑ i_1, ∑ j, contract (⇑e) (D ↑i).edges fun M => ∏ f ∈ range ((D ↑i).size + 1), S.echo x y (∑ m ∈ range (n ↑i), q (↑i) m * ‖y‖ ^ m) (k ↑i) (D ↑i) i_1 j f (M f)) = …
  refine sum_congr rfl fun ⟨t, ht⟩ _ => ?_
  --> x✝¹ : ↥s;  t : ι;  ht : t ∈ s;  x✝ : ⟨t, ht⟩ ∈ univ  ⊢ (long)
  simp only [S.contract_echo (hk t ht) (closed t ht)]
  simp only [contract, sum_comm (s := range (d ^ _))]
  simp [gap, mul_assoc, mul_left_comm _ (damping y), ← mul_sum]

/-- **It is enough to test each distance `r`.** -/
theorem sum_total_nonneg (closed : ∀ t ∈ s, (D t).IsClosed)
    (h : ∀ ℓ ∈ tuples S.N n, ∀ x (e : Frame d), gap ℓ x = ‖gap ℓ x‖ • e 0 → 0 ≤ ∑ t ∈ s,
      c t * contract e (D t).edges fun M =>
        ∏ f ∈ range (D t).size, S.jet ℓ ((D t).kind f) (M f) x) :
    0 ≤ ∑ t ∈ s, c t * S.total n (D t) := by
  simp only [total, contract, mul_sum, sum_comm (t := tuples _ _) (s := range _), sum_comm (s := s)]
  --> ⊢ 0 ≤ ∑ y ∈ tuples S.N n, ∑ x ∈ s, ∑ i ∈ range (d ^ (D x).edges.length), c x * S.state.mean (S.product y (D x).kind (range (D x).size) (arms unit (D x).edges i))
  refine sum_nonneg fun ℓ hℓ => ?_
  --> ℓ : List (Fin S.N);  hℓ : ℓ ∈ tuples S.N n
  --> ⊢ 0 ≤ ∑ x ∈ s, ∑ i ∈ range (d ^ (D x).edges.length), c x * S.state.mean (S.product ℓ (D x).kind (range (D x).size) (arms unit (D x).edges i))
  simp only [← map_sum, ← smul_eq_mul (c _), ← map_smul]
  --> ⊢ 0 ≤ S.state.mean (∑ x ∈ s, ∑ x_1 ∈ range (d ^ (D x).edges.length), c x • S.product ℓ (D x).kind (range (D x).size) (arms unit (D x).edges x_1))
  refine S.state.le_mean fun x => ?_
  --> x : Config d S.N
  --> ⊢ 0 ≤ (∑ x ∈ s, ∑ x_1 ∈ range (d ^ (D x).edges.length), c x • S.product ℓ (D x).kind (range (D x).size) (arms unit (D x).edges x_1)) x
  obtain ⟨e, axis⟩ := exists_frame (gap ℓ x)
  --> e : Frame d;  axis : (gap ℓ) x = ‖(gap ℓ) x‖ • e 0
  refine (h ℓ hℓ x e axis).trans_eq
    ((sum_congr rfl fun t ht => ?_).trans (_root_.sum_apply ..).symm)
  --> t : ι;  ht : t ∈ s
  --> ⊢ (c t * contract (⇑e) (D t).edges fun M => ∏ f ∈ range (D t).size, (S.jet ℓ ((D t).kind f) (M f)) x) = (∑ x ∈ range (d ^ (D t).edges.length), c t • S.product ℓ (D t).kind (range (D t).size) (arms unit (D t).edges x)) x
  rw [← contract_prod _ e (fun f M => S.jet ℓ _ M x) (closed t ht)
    fun _ _ _ => S.isLinearMap_jet ..]
  --> ⊢ (c t * contract (fun x => EuclideanSpace.single x 1) (D t).edges …) = …
  simp [contract, product, mul_sum]

theorem jet_axis {ℓ : List (Fin S.N)} {x : Config d S.N} (axis : gap ℓ x = r • e 0)
    (M : Multiset (ℕ × Fin d)) : S.jet ℓ (.radial F) (M.map (Prod.map id e)) x =
      multiplicity M * F.profile ((M.map (·.2)).count 0) (across (M.map (·.2))) r := by
  rw [multiplicity, mul_assoc, ← F.jet_axis e.orthonormal]
  --> ⊢ … = (Multiset.map (fun x => sense x.1) M).prod * (F.slope.jet (Multiset.map (⇑e) (Multiset.map (fun x => x.2) M))) (r • e 0)
  simp [jet, Slope.jet_map_smul, axis]

/-- The square of a radial function's `n`th derivative. -/
theorem sum_jet_sq (x : Point d) :
    ∑ σ ∈ range (d ^ n), F.slope.jet ((digits d n σ).map unit) x ^ 2 = ∑ σ ∈ range (d ^ n),
      letI M := digits d n σ; (ways M * F.profile (M.count 0) (across M) ‖x‖) ^ 2 := by
  obtain ⟨e, axis⟩ := exists_frame x
  --> e : Frame d;  axis : x = ‖x‖ • e 0
  simpa [contract, prod_range_succ, arms_replicate, sq, ← F.jet_axis e.orthonormal, ← axis] using
    contract_prod (.replicate n ((0, 0), (1, 0))) e (n := 2)
      (fun _ M => F.slope.jet (M.map (·.2)) x) (by grind [ends]) fun _ _ _ => by
        --> x✝ : Multiset (ℕ × Point d)
        --> ⊢ IsLinearMap ℝ fun y => (F.slope.jet (Multiset.map (fun x => x.2) ((x✝¹, y) ::ₘ x✝))) x
        constructor <;>
          simp [(Slope.isLinearMap_jet ..).map_add, (Slope.isLinearMap_jet ..).map_smul]

-- Left out here: 15 repetitive declarations (nodeAngle, sum_cos_nodeAngle_eq, sum_cos_nodeAngle, …, sum_pow_mem).
end Fluid
end Jellium.Pairs
end Pairs.Squares
section Pairs.Control
open Finset Polynomial Real
open scoped ContDiff
namespace Jellium.Pairs
open Calculus
open Ground
noncomputable section

/-- The filter that undoes Korovkin's kernel, at a distance of `x` out of `n` nodes. -/
def sharpen (degree n x : ℕ) : ℝ := ∑ k ∈ range (degree + 1),
  (if k = 0 then 1 else 2) / korovkin (2 * n - degree) k * cos (k * (x * π / n))

/-- Up to a positive factor, a control point of the polynomial that has the values `f`. -/
def control (degree n j : ℕ) (f : ℕ → ℝ) : ℝ :=
  ∑ i ∈ range n, (sharpen degree n (i.dist j) + sharpen degree n (i + j + 1)) * f i

variable {degree n m : ℕ}

/-- The control points of Chebyshev's polynomials, by their orthogonality on the nodes. -/
theorem control_cos (lt : degree < n) (hm : m ≤ degree) (j : ℕ) :
    control degree n j (fun i => cos (m * nodeAngle n i)) =
      2 * n / korovkin (2 * n - degree) m * cos (m * nodeAngle n j) := by
  have both (k i : ℕ) : cos (k * (i.dist j * π / n)) + cos (k * ((i + j + 1 : ℕ) * π / n)) =
      2 * cos (k * nodeAngle n j) * cos (k * nodeAngle n i) := by
    wlog le : i ≤ j generalizing i j
    --> this : ∀ (j i : ℕ), i ≤ j → cos (↑k * (↑(i.dist j) * π / ↑n)) + cos (↑k * (↑(i + j + 1) * π / ↑n)) = 2 * cos (↑k * nodeAngle n j) * cos (↑k * nodeAngle n i)
    --> le : ¬i ≤ j
    · rw [Nat.dist_comm, add_comm i, this i j (by omega), mul_right_comm]
    --> le : i ≤ j
    rw [two_mul_cos_mul_cos, Nat.dist_eq_sub_of_le le]
    --> ⊢ cos (↑k * (↑(j - i) * π / ↑n)) + cos (↑k * (↑(i + j + 1) * π / ↑n)) = cos (↑k * nodeAngle n j - ↑k * nodeAngle n i) + cos (↑k * nodeAngle n j + ↑k * nodeAngle n i)
    congr 2 <;> push_cast [nodeAngle, le] <;> ring
  have orthogonal (k) (hk : k ∈ range (degree + 1)) :=
    sum_cos_mul_cos (n := n) (k := k) (l := m) (by grind) (by omega)
  --> orthogonal : ∀ k ∈ range (degree + 1), ∑ i ∈ range n, cos (↑↑k * nodeAngle n i) * cos (↑m * nodeAngle n i) = (fun l => ((if ↑k = ↑l then ↑n else 0) + if ↑k = -↑l then ↑n else 0) / 2) m - (fun l => ((if ↑k = ↑l then ↑n else 0) + if ↑k = -↑l then ↑n else 0) / 2) (2 * n - m)
  simp only [control, sharpen, ← sum_add_distrib, ← mul_add, both, sum_mul]
  --> ⊢ ∑ x ∈ range n, ∑ i ∈ range (degree + 1), (if i = 0 then 1 else 2) / korovkin (2 * n - degree) i * (2 * cos (↑i * nodeAngle n j) * cos (↑i * nodeAngle n x)) * cos (↑m * nodeAngle n x) = …
  simp only [Int.cast_natCast] at orthogonal
  --> orthogonal : ∀ k ∈ range (degree + 1), ∑ x ∈ range n, cos (↑k * nodeAngle n x) * cos (↑m * nodeAngle n x) = ((if ↑k = ↑m then ↑n else 0) + if ↑k = -↑m then ↑n else 0) / 2 - ((if ↑k = ↑(2 * n - m) then ↑n else 0) + if ↑k = -↑(2 * n - m) then ↑n else 0) / 2
  rw [sum_comm]
  --> ⊢ ∑ y ∈ range (degree + 1), ∑ x ∈ range n, (if y = 0 then 1 else 2) / korovkin (2 * n - degree) y * (2 * cos (↑y * nodeAngle n j) * cos (↑y * nodeAngle n x)) * cos (↑m * nodeAngle n x) = …
  simp +contextual only [mul_assoc, ← mul_sum, orthogonal]
  --> ⊢ ∑ x ∈ range (degree + 1), (if x = 0 then 1 else 2) / korovkin (2 * n - degree) x * (2 * (cos (↑x * nodeAngle n j) * (((if ↑x = ↑m then ↑n else 0) + if ↑x = -↑m then ↑n else 0) / 2 - ((if ↑x = ↑(2 * n - m) then ↑n else 0) + if ↑x = -↑(2 * n - m) then ↑n else 0) / 2))) = …
  rw [sum_eq_single m (by grind) (by grind)]
  --> ⊢ (if m = 0 then 1 else 2) / korovkin (2 * n - degree) m * (2 * (cos (↑m * nodeAngle n j) * (((if ↑m = ↑m then ↑n else 0) + if ↑m = -↑m then ↑n else 0) / 2 - ((if ↑m = ↑(2 * n - m) then ↑n else 0) + if ↑m = -↑(2 * n - m) then ↑n else 0) / 2))) = …
  grind

/-- A polynomial is nonnegative between -1 and 1 if its control points are. -/
theorem eval_cos_nonneg {p : ℝ[X]} (hp : p.natDegree ≤ degree) (lt : degree < n)
    (h : ∀ j < n, 0 ≤ control degree n j fun i => p.eval (cos (nodeAngle n i))) (α : ℝ) :
    0 ≤ p.eval (cos α) := by
  obtain ⟨w, nonneg, average⟩ := exists_korovkin_weights (Nat.sub_le (2 * n) degree) α
  -- Its value is a mean of its control points. That is linear, so Chebyshev's polynomials suffice.
  --> w : ℕ → ℝ;  nonneg : ∀ (j : ℕ), 0 ≤ w j
  --> average : ∀ k < 2 * n - degree, ∑ j ∈ range n, w j * cos (↑k * nodeAngle n j) = (fun k => ↑n * cos (↑k * α) * korovkin (2 * n - degree) k) k - (fun k => ↑n * cos (↑k * α) * korovkin (2 * n - degree) k) (2 * n - k)
  suffices ∑ j ∈ range n, w j * control degree n j (fun i => p.eval (cos (nodeAngle n i))) =
      2 * n ^ 2 * p.eval (cos α) from nonneg_of_mul_nonneg_right (this ▸ sum_nonneg fun j hj =>
    mul_nonneg (nonneg j) (h j (by grind))) (by have := lt.ne_zero; /-> this✝ : (∑ j ∈ range n, w j * control degree n j fun i => eval (cos (nodeAngle n i)) p) = 2 * ↑n ^ 2 * eval (cos α) p;  this : n ≠ 0  ⊢ 0 < 2 * ↑n ^ 2 -/ positivity)
  have mem := mem_degreeLE.2 (degree_le_of_natDegree_le hp)
  --> mem : p ∈ degreeLE ℝ ↑degree
  rw [← (Chebyshev.chebyshevTSequence ℝ).span_degreeLE (by simp)] at mem
  --> mem : p ∈ Submodule.span ℝ (↑(Chebyshev.chebyshevTSequence ℝ) '' Set.Iic degree)
  clear hp h
  induction mem using Submodule.span_induction with
  | mem _ h =>
    --> h : x✝ ∈ ↑(Chebyshev.chebyshevTSequence ℝ) '' Set.Iic degree
    --> ⊢ (∑ j ∈ range n, w j * control degree n j fun i => eval (cos (nodeAngle n i)) x✝) = 2 * ↑n ^ 2 * eval (cos α) x✝
    obtain ⟨m, hm : m ≤ _, rfl⟩ := h
    --> m : ℕ;  hm : m ≤ degree
    --> ⊢ (∑ j ∈ range n, w j * control degree n j fun i => eval (cos (nodeAngle n i)) (↑(Chebyshev.chebyshevTSequence ℝ) m)) = 2 * ↑n ^ 2 * eval (cos α) (↑(Chebyshev.chebyshevTSequence ℝ) m)
    have := korovkin_pos (show m < 2 * n - degree by omega)
    --> this : 0 < korovkin (2 * n - degree) m
    simp [Chebyshev.chebyshevTSequence, control_cos lt hm, mul_left_comm (w _), ← mul_sum,
      average m (by omega), korovkin_eq_zero (Nat.sub_le_sub_left hm _), field]
  --> ⊢ (∑ j ∈ range n, w j * control degree n j fun i => eval (cos (nodeAngle n i)) 0) = 2 * ↑n ^ 2 * eval (cos α) 0
  | zero => simp [control]
  --> hx✝ : x✝ ∈ Submodule.span ℝ (↑(Chebyshev.chebyshevTSequence ℝ) '' Set.Iic degree)
  --> hy✝ : y✝ ∈ Submodule.span ℝ (↑(Chebyshev.chebyshevTSequence ℝ) '' Set.Iic degree)
  --> p : (∑ j ∈ range n, w j * control degree n j fun i => eval (cos (nodeAngle n i)) x✝) = 2 * ↑n ^ 2 * eval (cos α) x✝
  --> q : (∑ j ∈ range n, w j * control degree n j fun i => eval (cos (nodeAngle n i)) y✝) = 2 * ↑n ^ 2 * eval (cos α) y✝
  --> ⊢ (∑ j ∈ range n, w j * control degree n j fun i => eval (cos (nodeAngle n i)) (x✝ + y✝)) = 2 * ↑n ^ 2 * eval (cos α) (x✝ + y✝)
  | add _ _ _ _ p q => simp only [control, eval_add, mul_add, sum_add_distrib, ← p, ← q]
  --> a : ℝ;  hx✝ : x✝ ∈ Submodule.span ℝ (↑(Chebyshev.chebyshevTSequence ℝ) '' Set.Iic degree)
  --> p : (∑ j ∈ range n, w j * control degree n j fun i => eval (cos (nodeAngle n i)) x✝) = 2 * ↑n ^ 2 * eval (cos α) x✝
  --> ⊢ (∑ j ∈ range n, w j * control degree n j fun i => eval (cos (nodeAngle n i)) (a • x✝)) = 2 * ↑n ^ 2 * eval (cos α) (a • x✝)
  | smul a _ _ p => simp only [control, eval_smul, mul_smul_comm, ← smul_sum, ← p]

/-! ## Trigonometric polynomials of the distance -/

/-- The distance, in terms of `t`. -/
def tangent (t : ℝ) : ℝ := 2 * t / (1 - t ^ 2)

theorem height_tangent {t : ℝ} (ht : 0 < 1 - t ^ 2) :
    height (tangent t) = (1 - t ^ 2) / (1 + t ^ 2) := by
  rw [height_apply, ← inv_div, inv_inj, sqrt_eq_iff_eq_sq (by positivity) (by positivity),
    norm_eq_abs, sq_abs, tangent]
  --> ⊢ 1 + (2 * t / (1 - t ^ 2)) ^ 2 = ((1 + t ^ 2) / (1 - t ^ 2)) ^ 2
  field

/-- `f` is `c ^ low` times a trigonometric polynomial of degree at most `n`. -/
def IsTrig (low : ℤ) (n : ℕ) (f : ℝ → ℝ) : Prop := ∃ p : ℝ[X], p.natDegree ≤ 2 * n ∧
  ∀ t, 0 < 1 - t ^ 2 → f (tangent t) = height (tangent t) ^ low * p.eval t / (1 + t ^ 2) ^ n

namespace IsTrig

variable {ι : Type*} {s : Finset ι} {low low' : ℤ} {f g : ℝ → ℝ}

theorem const (a : ℝ) : IsTrig 0 0 fun _ => a := ⟨C a, by simp⟩

theorem height_zpow (low : ℤ) : IsTrig low 0 (height · ^ low) := ⟨1, by simp⟩

theorem height_pow (low : ℕ) : IsTrig low 0 (height · ^ low) := height_zpow low

protected theorem id : IsTrig (-1) 1 fun r => r :=
  ⟨2 * X, by compute_degree!, fun t ht => by rw [height_tangent ht]; /-> ⊢ (fun r => r) (tangent t) = ((1 - t ^ 2) / (1 + t ^ 2)) ^ (-1) * eval t (2 * X) / (1 + t ^ 2) ^ 1 -/ simp [tangent, field]⟩

theorem add (hf : IsTrig low n f) (hg : IsTrig low n g) : IsTrig low n fun r => f r + g r := by
  obtain ⟨p, hp, hf⟩ := hf
  --> p : ℝ[X];  hp : p.natDegree ≤ 2 * n
  --> hf : ∀ (t : ℝ), 0 < 1 - t ^ 2 → f (tangent t) = height (tangent t) ^ low * eval t p / (1 + t ^ 2) ^ n
  obtain ⟨q, hq, hg⟩ := hg
  --> q : ℝ[X];  hq : q.natDegree ≤ 2 * n
  --> hg : ∀ (t : ℝ), 0 < 1 - t ^ 2 → g (tangent t) = height (tangent t) ^ low * eval t q / (1 + t ^ 2) ^ n
  exact ⟨p + q, natDegree_add_le_of_degree_le hp hq, by
    --> ⊢ ∀ (t : ℝ), 0 < 1 - t ^ 2 → (fun r => f r + g r) (tangent t) = height (tangent t) ^ low * eval t (p + q) / (1 + t ^ 2) ^ n
    simp +contextual only [hf, hg, eval_add, mul_add, add_div, implies_true]⟩

theorem mul (hf : IsTrig low n f) (hg : IsTrig low' m g) :
    IsTrig (low + low') (n + m) fun r => f r * g r := by
  obtain ⟨p, hp, hf⟩ := hf
  --> p : ℝ[X];  hp : p.natDegree ≤ 2 * n
  --> hf : ∀ (t : ℝ), 0 < 1 - t ^ 2 → f (tangent t) = height (tangent t) ^ low * eval t p / (1 + t ^ 2) ^ n
  obtain ⟨q, hq, hg⟩ := hg
  --> q : ℝ[X];  hq : q.natDegree ≤ 2 * m
  --> hg : ∀ (t : ℝ), 0 < 1 - t ^ 2 → g (tangent t) = height (tangent t) ^ low' * eval t q / (1 + t ^ 2) ^ m
  refine ⟨p * q, mul_add 2 n m ▸ natDegree_mul_le_of_le hp hq, fun t ht => ?_⟩
  --> t : ℝ;  ht : 0 < 1 - t ^ 2
  --> ⊢ (fun r => f r * g r) (tangent t) = height (tangent t) ^ (low + low') * eval t (p * q) / (1 + t ^ 2) ^ (n + m)
  simp only [hf t ht, hg t ht, eval_mul, zpow_add₀ (height_pos _).ne', pow_add]
  --> ⊢ height (tangent t) ^ low * eval t p / (1 + t ^ 2) ^ n * (height (tangent t) ^ low' * eval t q / (1 + t ^ 2) ^ m) = height (tangent t) ^ low * height (tangent t) ^ low' * (eval t p * eval t q) / ((1 + t ^ 2) ^ n * (1 + t ^ 2) ^ m)
  field

/-- Each power of `c` that we don't set apart raises the degree by one. -/
theorem mono (h : IsTrig low n f) (le : low' ≤ low ∧ low + n ≤ low' + m := by grind) :
    IsTrig low' m f := by
  obtain ⟨p, hp, h⟩ := h
  --> p : ℝ[X];  hp : p.natDegree ≤ 2 * n
  --> h : ∀ (t : ℝ), 0 < 1 - t ^ 2 → f (tangent t) = height (tangent t) ^ low * eval t p / (1 + t ^ 2) ^ n
  obtain ⟨a, rfl⟩ := Int.le.dest le.1
  --> a : ℕ;  le : low' ≤ low' + ↑a ∧ low' + ↑a + ↑n ≤ low' + ↑m
  --> h : ∀ (t : ℝ), 0 < 1 - t ^ 2 → f (tangent t) = height (tangent t) ^ (low' + ↑a) * eval t p / (1 + t ^ 2) ^ n
  obtain ⟨b, rfl⟩ := Nat.le.dest (show n + a ≤ m by omega)
  --> b : ℕ;  le : low' ≤ low' + ↑a ∧ low' + ↑a + ↑n ≤ low' + ↑(n + a + b)  ⊢ IsTrig low' (n + a + b) f
  refine ⟨p * (1 - X ^ 2) ^ a * (1 + X ^ 2) ^ b, by compute_degree; omega, fun t ht => ?_⟩
  --> t : ℝ;  ht : 0 < 1 - t ^ 2
  --> ⊢ f (tangent t) = height (tangent t) ^ low' * eval t (p * (1 - X ^ 2) ^ a * (1 + X ^ 2) ^ b) / (1 + t ^ 2) ^ (n + a + b)
  rw [h t ht, zpow_add₀ (height_pos _).ne']
  --> ⊢ height (tangent t) ^ low' * height (tangent t) ^ ↑a * eval t p / (1 + t ^ 2) ^ n = …
  simp [height_tangent ht, div_pow, pow_add, field]

theorem const_mul (h : IsTrig low n f) (a : ℝ) : IsTrig low n (a * f ·) := ((const a).mul h).mono

theorem sub (hf : IsTrig low n f) (hg : IsTrig low n g) : IsTrig low n fun r => f r - g r := by
  simpa [sub_eq_add_neg] using hf.add (hg.const_mul (-1))

protected theorem sum {f : ι → ℝ → ℝ} (h : ∀ i ∈ s, IsTrig low n (f i)) :
    IsTrig low n fun r => ∑ i ∈ s, f i r :=
  sum_fn s f ▸ sum_induction _ _ (fun _ _ => add) ⟨0, by simp⟩ h

protected theorem prod {f : ι → ℝ → ℝ} {low : ι → ℤ} {n : ι → ℕ}
    (h : ∀ i, IsTrig (low i) (n i) (f i)) :
    IsTrig (∑ i ∈ s, low i) (∑ i ∈ s, n i) fun r => ∏ i ∈ s, f i r := by
  induction s using Finset.cons_induction with
  --> ⊢ IsTrig (∑ i ∈ ∅, low i) (∑ i ∈ ∅, n i) fun r => ∏ i ∈ ∅, f i r
  | empty => exact const 1
  --> i : ι;  h✝ : i ∉ s;  ih : IsTrig (∑ i ∈ s, low i) (∑ i ∈ s, n i) fun r => ∏ i ∈ s, f i r
  --> ⊢ IsTrig (∑ i ∈ cons i s h✝, low i) (∑ i ∈ cons i s h✝, n i) fun r => ∏ i ∈ cons i s h✝, f i r
  | cons i s _ ih => simpa using (h i).mul ih

theorem pow (h : IsTrig low n f) (m : ℕ) : IsTrig (m * low) (m * n) (f · ^ m) := by
  simpa using IsTrig.prod (s := range m) fun _ => h

/-- A polynomial in the distance. -/
theorem polynomial (n : ℕ) (q : ℕ → ℝ) (a : ℝ) :
    IsTrig (-n) n fun r => ∑ i ∈ range (n + 1), q i * (a * r) ^ i :=
  .sum fun i hi => (((IsTrig.id.const_mul a).pow i).const_mul _).mono

end IsTrig

/-- `t`, in terms of `c`. -/
def halfTangent (c : ℝ) : ℝ := √((1 - c) / (1 + c))

/-- A mean of `a` and `b`, before we divide by its weight. The tilt `w` favours one of them. -/
def tilted (a b w τ : ℝ) : ℝ := a * (1 + τ) + b * w * (1 - τ)

variable {a b w r : ℝ}

theorem tilted_pos (hw : 0 < w) (α : ℝ) : 0 < tilted 1 1 w (cos α) := by
  unfold tilted
  --> ⊢ 0 < 1 * (1 + cos α) + 1 * w * (1 - cos α)
  cases le_total 0 (cos α) <;> nlinarith [cos_le_one α, neg_one_le_cos α]

/-- The point `τ` between -1 and 1, as a value of `t` for which `c` lies between `a` and `b`. -/
def inside (a b w τ : ℝ) : ℝ := tilted (halfTangent a) (halfTangent b) w τ / tilted 1 1 w τ

/-- These points reach every distance at which `c` lies between `a` and `b`. -/
theorem exists_inside (ha : 0 ≤ a) (hw : 0 < w) (hr : 0 ≤ r) (mem : height r ∈ Set.Icc a b) :
    ∃ α, 0 < 1 - inside a b w (cos α) ^ 2 ∧ tangent (inside a b w (cos α)) = r := by
  have anti {a b : ℝ} (_ : 0 ≤ a) (_ : a ≤ b) : halfTangent b ≤ halfTangent a :=
    sqrt_le_sqrt ((div_le_div_iff₀ (by linarith) (by linarith)).2 (by linarith))
  have pos := height_pos r
  --> pos : 0 < height r
  have cont (a b) : Continuous fun α => tilted a b w (cos α) := by unfold tilted; /-> ⊢ Continuous fun α => a * (1 + cos α) + b * w * (1 - cos α) -/ fun_prop
  obtain ⟨α, eq⟩ : ∃ α, inside a b w (cos α) = halfTangent (height r) :=
    intermediate_value_univ π 0 ((cont ..).div (cont ..) fun α => (tilted_pos hw α).ne') <| by
      --> ⊢ halfTangent (height r) ∈ Set.Icc (((fun α => tilted (halfTangent a) (halfTangent b) w (cos α)) / fun α => tilted 1 1 w (cos α)) π) (((fun α => tilted (halfTangent a) (halfTangent b) w (cos α)) / fun α => tilted 1 1 w (cos α)) 0)
      simpa [inside, tilted, mul_assoc, hw.ne'] using ⟨anti pos.le mem.2, anti ha mem.1⟩
  have unit : height r ^ 2 * (1 + r ^ 2) = 1 := by
    rw [height_apply, inv_pow, sq_sqrt (by positivity)]
    --> ⊢ (1 + ‖r‖ ^ 2)⁻¹ * (1 + r ^ 2) = 1
    simp [field]
  have square : (r * height r / (1 + height r)) ^ 2 = (1 - height r) / (1 + height r) := by
    field_simp
    --> ⊢ r ^ 2 * height r ^ 2 = (1 + height r) * (1 - height r)
    linarith
  have less : 1 - (1 - height r) / (1 + height r) = 2 * height r / (1 + height r) := by field
  rw [halfTangent, ← square, sqrt_sq (by positivity)] at eq
  --> eq : inside a b w (cos α) = r * height r / (1 + height r)
  use α
  --> ⊢ 0 < 1 - inside a b w (cos α) ^ 2 ∧ tangent (inside a b w (cos α)) = r
  simp only [eq, tangent, square, less]
  --> ⊢ 0 < 2 * height r / (1 + height r) ∧ 2 * (r * height r / (1 + height r)) / (2 * height r / (1 + height r)) = r
  exact ⟨by positivity, by field⟩

/-- **The test,** wherever `c` lies between `a` and `b`. It works best if the tilt makes its values
about as large at both ends. -/
theorem IsTrig.nonneg {f : ℝ → ℝ} {t : ℕ → ℝ} (trig : IsTrig 0 m f) (lt : 2 * m < n) (ha : 0 ≤ a)
    (hw : 0 < w) (nodes : ∀ i, inside a b w (cos (nodeAngle n i)) = t i)
    (finite : ∀ i < n, 0 < 1 - t i ^ 2) (h : ∀ j < n, 0 ≤ control (2 * m) n j fun i =>
      tilted 1 1 w (cos (nodeAngle n i)) ^ (2 * m) * (1 + t i ^ 2) ^ m * f (tangent (t i)))
    (hr : 0 ≤ r) (mem : height r ∈ Set.Icc a b) : 0 ≤ f r := by
  obtain ⟨p, hp, eq⟩ := trig
  --> p : ℝ[X];  hp : p.natDegree ≤ 2 * m
  --> eq : ∀ (t : ℝ), 0 < 1 - t ^ 2 → f (tangent t) = height (tangent t) ^ 0 * eval t p / (1 + t ^ 2) ^ m
  obtain ⟨α, pos, rfl⟩ := exists_inside ha hw hr mem
  -- Clearing the denominators leaves a polynomial `q` in `τ`, of the same degree.
  --> α : ℝ;  pos : 0 < 1 - inside a b w (cos α) ^ 2;  hr : 0 ≤ tangent (inside a b w (cos α))
  --> mem : height (tangent (inside a b w (cos α))) ∈ Set.Icc a b  ⊢ 0 ≤ f (tangent (inside a b w (cos α)))
  let line (a b) : ℝ[X] := C a * (1 + X) + C b * C w * (1 - X)
  let q := ∑ k ∈ range (2 * m + 1),
    C (p.coeff k) * line (halfTangent a) (halfTangent b) ^ k * line 1 1 ^ (2 * m - k)
  have degree : q.natDegree ≤ 2 * m :=
    natDegree_sum_le_of_forall_le _ _ fun k hk => by unfold line; compute_degree; /-> k : ℕ;  hk : k ∈ range (2 * m + 1)  ⊢ k + (2 * m - k) ≤ 2 * m -/ grind
  have value (α) :
      q.eval (cos α) = tilted 1 1 w (cos α) ^ (2 * m) * p.eval (inside a b w (cos α)) := by
    have linear (a b τ) : (line a b).eval τ = tilted a b w τ := by simp [line, tilted]
    rw [eval_eq_sum_range' (Nat.lt_succ_of_le hp), eval_finsetSum, mul_sum]
    --> ⊢ ∑ i ∈ range (2 * m + 1), eval (cos α) (C (p.coeff i) * line (halfTangent a) (halfTangent b) ^ i * line 1 1 ^ (2 * m - i)) = ∑ i ∈ range (2 * m).succ, tilted 1 1 w (cos α) ^ (2 * m) * (p.coeff i * inside a b w (cos α) ^ i)
    congr! 1 with k hk
    --> k : ℕ;  hk : k ∈ range (2 * m).succ
    --> ⊢ eval (cos α) (C (p.coeff k) * … ^ k * line 1 1 ^ (2 * m - k)) = tilted 1 1 w (cos α) ^ (2 * m) * (p.coeff k * inside a b w (cos α) ^ k)
    simp [linear, inside, pow_sub₀ _ (tilted_pos hw α).ne' (mem_range_succ_iff.1 hk)]
    --> ⊢ p.coeff k * tilted (halfTangent a) (halfTangent b) w (cos α) ^ k * (tilted 1 1 w (cos α) ^ (2 * m) * (tilted 1 1 w (cos α) ^ k)⁻¹) = tilted 1 1 w (cos α) ^ (2 * m) * (p.coeff k * (tilted (halfTangent a) (halfTangent b) w (cos α) / tilted 1 1 w (cos α)) ^ k)
    ring
  have le := eval_cos_nonneg degree lt (fun j hj => (h j hj).trans_eq (sum_congr rfl fun i hi => by
    --> j : ℕ;  hj : j < n;  i : ℕ;  hi : i ∈ range n
    --> ⊢ (sharpen (2 * m) n (i.dist j) + sharpen (2 * m) n (i + j + 1)) * (fun i => tilted 1 1 w (cos (nodeAngle n i)) ^ (2 * m) * (1 + t i ^ 2) ^ m * f (tangent (t i))) i = (sharpen (2 * m) n (i.dist j) + sharpen (2 * m) n (i + j + 1)) * (fun i => eval (cos (nodeAngle n i)) q) i
    simp only [value, nodes, eq _ (finite i (mem_range.1 hi))]
    --> ⊢ … * (… * (height (tangent (t i)) ^ 0 * eval (t i) p / (1 + t i ^ 2) ^ m)) = … * (tilted 1 1 w (cos (nodeAngle n i)) ^ (2 * m) * eval (t i) p)
    field)) α
  --> le : 0 ≤ eval (cos α) q
  rw [value, mul_nonneg_iff_of_pos_left (pow_pos (tilted_pos hw α) _)] at le
  --> le : 0 ≤ eval (inside a b w (cos α)) p
  rw [eq _ pos, zpow_zero]
  --> ⊢ 0 ≤ 1 * eval (inside a b w (cos α)) p / (1 + inside a b w (cos α) ^ 2) ^ m
  positivity

/-! ## Polynomials in `c`, and how to glue them -/

/-- The sum of `a j * c ^ (p j - 1)`. If `p j = 0`, that term is the unbounded `1 / c`. -/
def Radial.ofPowers (n : ℕ) (a : ℕ → ℝ) (p : ℕ → ℕ) : Radial where
  value c := ∑ j ∈ range n, a j * c ^ (p j - 1)
  rise c := ∑ j ∈ range n, a j * (1 - p j) * c ^ p j

variable {a : ℕ → ℝ} {p : ℕ → ℕ}

theorem Radial.isBounded_ofPowers (h : ∀ j, p j ≠ 0) : (ofPowers n a p).IsBounded := fun c => by
  --> ⊢ (ofPowers n a p).rise c = -c ^ 2 * deriv (ofPowers n a p).value c
  simp only [ofPowers, (HasDerivAt.fun_sum fun j _ => (hasDerivAt_pow _ c).const_mul (a j)).deriv,
    mul_sum]
  --> ⊢ ∑ j ∈ range n, a j * (1 - ↑(p j)) * c ^ p j = ∑ i ∈ range n, -c ^ 2 * (a i * (↑(p i - 1) * c ^ (p i - 1 - 1)))
  refine sum_congr rfl fun j _ => ?_
  --> j : ℕ;  x✝ : j ∈ range n
  --> ⊢ a j * (1 - ↑(p j)) * c ^ p j = -c ^ 2 * (a j * (↑(p j - 1) * c ^ (p j - 1 - 1)))
  rcases eq : p j with _ | _ | _
  --> eq : p j = 0  ⊢ a j * (1 - ↑0) * c ^ 0 = -c ^ 2 * (a j * (↑(0 - 1) * c ^ (0 - 1 - 1)))
  exacts [(h j eq).elim, by simp, by simp; /-> eq : p j = n✝ + 1 + 1  ⊢ a j * (-1 + -↑n✝) * c ^ (n✝ + 1 + 1) = -(c ^ 2 * (a j * ((↑n✝ + 1) * c ^ n✝))) -/ ring]

theorem Radial.next_ofPowers :
    (ofPowers n a p).next = ofPowers n (fun j => a j * (1 - p j)) (p · + 2) := by
  have : (ofPowers n a p).next.value = (ofPowers n (fun j => a j * (1 - p j)) (p · + 2)).value := by
    simp [next, of, ofPowers, mul_sum, pow_succ', mul_left_comm]
  exact Radial.ext this (funext fun c => by rw [isBounded_next, this, isBounded_ofPowers (by simp)])

theorem Radial.iterate_next_ofPowers : next^[m] (ofPowers n a p) =
    ofPowers n (fun j => a j * ∏ i ∈ range m, (1 - (p j + 2 * i : ℕ) : ℝ)) (p · + 2 * m) := by
  induction m with
  --> ⊢ next^[0] (ofPowers n a p) = ofPowers n (fun j => a j * ∏ i ∈ range 0, (1 - ↑(p j + 2 * i))) fun x => p x + 2 * 0
  | zero => simp
  | succ m ih =>
    --> ih : next^[m] (ofPowers n a p) = ofPowers n (fun j => a j * ∏ i ∈ range m, (1 - ↑(p j + 2 * i))) fun x => p x + 2 * m
    --> ⊢ next^[m + 1] (ofPowers n a p) = ofPowers n (fun j => a j * ∏ i ∈ range (m + 1), (1 - ↑(p j + 2 * i))) fun x => p x + 2 * (m + 1)
    simp only [Function.iterate_succ_apply', ih, next_ofPowers, prod_range_succ, mul_assoc]
    --> ⊢ (ofPowers n (fun j => a j * ((∏ i ∈ range m, (1 - ↑(p j + 2 * i))) * (1 - ↑(p j + 2 * m)))) fun x => p x + 2 * m + 2) = ofPowers n (fun j => a j * ((∏ i ∈ range m, (1 - ↑(p j + 2 * i))) * (1 - ↑(p j + 2 * m)))) fun x => p x + 2 * (m + 1)
    rfl

variable (knot : ℕ → ℝ) (δ : ℝ) (z : ℕ)

/-- A smooth step up, just after a knot. -/
def step (c : ℝ) : ℝ := if z = 0 then 1 else smoothTransition ((c - knot z) / δ)

@[fun_prop] theorem contDiff_step : ContDiff ℝ ∞ (step knot δ z) := by
  unfold step; /-> ⊢ ContDiff ℝ ∞ fun c => if z = 0 then 1 else ((c - knot z) / δ).smoothTransition -/ split <;> fun_prop

variable {knot δ z} {c : ℝ}

theorem step_eq_zero (hδ : 0 < δ) (hc : c ∈ Set.Ioc (knot 0) (knot z)) : step knot δ z c = 0 :=
  (ite_eq_right (by grind)).trans
    (smoothTransition.zero_of_nonpos (div_nonpos_of_nonpos_of_nonneg (sub_nonpos.2 hc.2) hδ.le))

/-- The differences of these steps are a partition of unity, for intervals that overlap by `δ`. -/
theorem step_sub_mul_nonneg {x : ℝ} (hδ : 0 < δ) (rise : knot z ≤ knot (z + 1)) (hc : knot 0 < c)
    (h : c ∈ Set.Icc (knot z) (knot (z + 1) + δ) → 0 ≤ x) :
    0 ≤ (step knot δ z c - step knot δ (z + 1) c) * x := by
  have one {z} (le : knot z + δ ≤ c) : step knot δ z c = 1 :=
    ite_eq_left_iff.2 fun _ => smoothTransition.one_of_one_le ((one_le_div hδ).2 (by linarith))
  obtain low | low := le_total c (knot z)
  --> low : c ≤ knot z
  · simp [step_eq_zero hδ ⟨hc, low⟩, step_eq_zero hδ ⟨hc, low.trans rise⟩]
  --> low : knot z ≤ c
  obtain high | high := le_total (knot (z + 1) + δ) c
  --> high : knot (z + 1) + δ ≤ c
  · simp [one high, one (z := z) (by linarith)]
  --> high : c ≤ knot (z + 1) + δ
  refine mul_nonneg (sub_nonneg.2 ?_) (h ⟨low, high⟩)
  --> ⊢ step knot δ (z + 1) c ≤ step knot δ z c
  simp only [step, z.succ_ne_zero, ite_false]
  --> ⊢ ((c - knot (z + 1)) / δ).smoothTransition ≤ if z = 0 then 1 else ((c - knot z) / δ).smoothTransition
  split
  --> h✝ : z = 0  ⊢ ((c - knot (z + 1)) / δ).smoothTransition ≤ 1
  exacts [smoothTransition.le_one _, smoothTransition.monotone (by grw [rise])]

end

end Jellium.Pairs

end Pairs.Control

/-! # Part 8. Reading the certificate on pairs

These sections refer to `numerics.py`, and are best read beside it. Lean sees its functions under
the same names, and a structure named `…Facts` lists the assertions of one of its parts. The checker
applies our rules to some diagrams, expands them along one axis, and finds that they add up to
positive quadratic forms. A first reading can skip to `Pairs.Bound`.
-/

section Pairs.CurveFacts

/-! # The radial functions of a certificate

Most of its kernels are never differentiated in the end. So the search may choose them separately in
each *zone* of distances, and we glue those choices together smoothly. -/

open Finset Numerics

namespace Jellium.Pairs

open Ground

noncomputable section

instance : NeZero dims := ⟨by simp [dims]⟩

variable {f n m q z : ℕ} {r : ℝ}

/-- The numerics write a test as a number. -/
theorem of_test {P : Prop} {_ : Decidable P} (h : (if P then 1 else 0) = 1) : P := by simpa using h

theorem cosine_at_eq : cosine_at r = height r := by simp [cosine_at, height_apply]

theorem pairing_count_eq : pairing_count n = pairings n := by
  fun_induction pairings n <;> rw [pairing_count] <;> simp [*]

/-- The share of zone `z` of comb `q`, as a function of `c`. -/
def zoneShare (q z : ℕ) (c : ℝ) : ℝ :=
  step (zone_knot q) zone_overlap z c - step (zone_knot q) zone_overlap (z + 1) c

/-- The radial function with the number `f`. -/
def curve (f : ℕ) : Radial :=
  if f < global_curves then
    .ofPowers (curve_degree f + 1) (curve_coefficient f) (curve_low f + 2 * ·)
  else .of (fun c => ∑ z ∈ range (comb_zones 0), zoneShare 0 z c * local_curve f z c) <| by
    --> ⊢ ContDiff ℝ ↑⊤ fun c => ∑ z ∈ range (comb_zones 0), zoneShare 0 z c * local_curve f z c
    unfold zoneShare local_curve
    --> ⊢ ContDiff ℝ ↑⊤ fun c => ∑ z ∈ range (comb_zones 0), (step (zone_knot 0) zone_overlap z c - step (zone_knot 0) zone_overlap (z + 1) c) * have x := 2 / (zone_knot 0 (z + 1) - zone_knot 0 z) * (c - zone_knot 0 z) - 1; c ^ (dims + 1) * ∑ j ∈ range (local_degree + 1), local_coefficient (f - global_curves) z j * x ^ j
    fun_prop

theorem isBounded_curve (h : global_curves ≤ f ∨ 0 < curve_low f) : (curve f).IsBounded := by
  unfold curve
  --> ⊢ (if f < global_curves then Radial.ofPowers (curve_degree f + 1) (curve_coefficient f) fun x => curve_low f + 2 * x else Radial.of (fun c => ∑ z ∈ range (comb_zones 0), zoneShare 0 z c * local_curve f z c) ⋯).IsBounded
  split
  --> h✝ : f < global_curves
  --> ⊢ (Radial.ofPowers (curve_degree f + 1) (curve_coefficient f) fun x => curve_low f + 2 * x).IsBounded
  exacts [Radial.isBounded_ofPowers (by omega), fun _ => rfl]

/-- The numerics find the jets of the curves that have one formula for all distances. -/
theorem curve_jet_eq (hf : f < global_curves) :
    curve_jet f n m r (height r) = (curve f).profile n m r := by
  induction n using Nat.strong_induction_on generalizing m with | _ n ih
  --> ih : ∀ m < n, ∀ {m_1 : ℕ}, curve_jet f m m_1 r (height r) = (curve f).profile m m_1 r
  rw [curve_jet]
  --> ⊢ (if n = 0 then ∑ j ∈ range (curve_degree f + 1), (curve_coefficient f j * ∏ i ∈ range m, (1 - ↑(curve_low f + 2 * j + 2 * i))) * height r ^ (curve_low f + 2 * j + 2 * m - 1) else r * curve_jet f (n - 1) (m + 1) r (height r) + if n = 1 then 0 else ↑(n - 1) * curve_jet f (n - 2) (m + 1) r (height r)) = (curve f).profile n m r
  rcases n with _ | n
  --> ih : ∀ m < 0, ∀ {m_1 : ℕ}, curve_jet f m m_1 r (height r) = (curve f).profile m m_1 r
  --> ⊢ (if 0 = 0 then … else r * curve_jet f (0 - 1) (m + 1) r (height r) + if 0 = 1 then 0 else ↑(0 - 1) * curve_jet f (0 - 2) (m + 1) r (height r)) = (curve f).profile 0 m r
  · simp only [Radial.axial, curve, hf, ite_true, Radial.iterate_next_ofPowers]
    --> ⊢ … = (Radial.ofPowers (curve_degree f + 1) (fun j => curve_coefficient f j * ∏ i ∈ range m, (1 - ↑(curve_low f + 2 * j + 2 * i))) fun x => curve_low f + 2 * x + 2 * m).value (height r)
    rfl
  --> ih : ∀ m < n + 1, ∀ {m_1 : ℕ}, curve_jet f m m_1 r (height r) = (curve f).profile m m_1 r
  --> ⊢ (if n + 1 = 0 then … else r * curve_jet f (n + 1 - 1) (m + 1) r (height r) + if n + 1 = 1 then 0 else ↑(n + 1 - 1) * curve_jet f (n + 1 - 2) (m + 1) r (height r)) = (curve f).profile (n + 1) m r
  · simp +contextual [Radial.axial, ih, ← Function.iterate_succ_apply', -Function.iterate_succ]

/-- Each derivative raises the degree by at most one, and makes the curve decay faster. -/
theorem isTrig_curve_jet (f n m : ℕ) : IsTrig (curve_low f + 2 * m + n - 1 : ℕ)
    (2 * curve_degree f + n) fun r => curve_jet f n m r (height r) := by
  induction n using Nat.strong_induction_on generalizing m with | _ n ih
  --> ih : ∀ m < n, ∀ (m_1 : ℕ), IsTrig (↑(curve_low f + 2 * m_1 + m - 1)) (2 * curve_degree f + m) fun r => curve_jet f m m_1 r (height r)
  unfold curve_jet
  --> ⊢ IsTrig (↑(curve_low f + 2 * m + n - 1)) (2 * curve_degree f + n) fun r => if n = 0 then ∑ j ∈ range (curve_degree f + 1), (curve_coefficient f j * ∏ i ∈ range m, (1 - ↑(curve_low f + 2 * j + 2 * i))) * height r ^ (curve_low f + 2 * j + 2 * m - 1) else r * curve_jet f (n - 1) (m + 1) r (height r) + if n = 1 then 0 else ↑(n - 1) * curve_jet f (n - 2) (m + 1) r (height r)
  split_ifs
  --> h✝ : n = 0  ⊢ IsTrig (↑(curve_low f + 2 * m + n - 1)) (2 * curve_degree f + n) fun r => …
  · exact .sum fun j hj => ((IsTrig.height_pow _).const_mul _).mono
  --> h✝¹ : ¬n = 0;  h✝ : n = 1
  --> ⊢ IsTrig (↑(curve_low f + 2 * m + n - 1)) (2 * curve_degree f + n) fun r => … + 0
  · simpa only [add_zero] using (IsTrig.id.mul (ih (n - 1) (by omega) (m + 1))).mono
  --> h✝¹ : ¬n = 0;  h✝ : ¬n = 1
  --> ⊢ IsTrig (↑(curve_low f + 2 * m + n - 1)) (2 * curve_degree f + n) fun r => … + …
  · exact .add (IsTrig.id.mul (ih _ (by omega) _)).mono ((ih _ (by omega) _).const_mul _).mono

theorem isTrig_local_curve (f z : ℕ) :
    IsTrig (dims + 1) local_degree fun r => local_curve f z (height r) := by
  have c : IsTrig 0 1 fun r => height r := by simpa using (IsTrig.height_pow 1).mono
  have one (a : ℝ) : IsTrig 0 1 fun _ => a := (IsTrig.const a).mono
  --> one : ∀ (a : ℝ), IsTrig 0 1 fun x => a
  exact ((IsTrig.height_pow _).mul (.sum (low := 0) (n := local_degree) fun j hj =>
    (((((c.sub (one _)).const_mul _).sub (one _)).pow j).const_mul _).mono)).mono

theorem mode_eq_sum (lt : n < m) (c : ℝ) :
    mode dims n c = ∑ j ∈ range m, poisson_coefficient n j * c ^ (dims + 1 + 2 * j) := by
  have eq (n j) : poisson_coefficient n j = modeCoeff dims n j := by
    induction n generalizing j <;> rw [poisson_coefficient] <;> push_cast <;> grind [modeCoeff]
  simp only [eq]
  --> ⊢ mode dims n c = ∑ x ∈ range m, modeCoeff dims n x * c ^ (dims + 1 + 2 * x)
  exact sum_subset (by grind) fun j _ hj => by rw [modeCoeff_of_lt (by grind), zero_mul]

theorem has_symbol_iff : has_symbol f = 1 ↔ f < global_curves ∧ curve_low f = dims + 2 := by
  simp [has_symbol]

theorem curve_value (h : has_symbol f = 1) (c : ℝ) : (curve f).value c =
    ∑ j ∈ range (curve_degree f + 1), curve_coefficient f j * c ^ (dims + 1 + 2 * j) := by
  simp [curve, has_symbol_iff.1 h, Radial.ofPowers]

theorem hasSymbol_curve (h : has_symbol f = 1) :
    (curve f).HasSymbol dims (curve_degree f + 1) (curve_symbol f) := by
  refine ⟨isBounded_curve (by grind [has_symbol_iff]), funext fun x => ?_⟩
  --> x : Point dims  ⊢ (curve f).obs x = ofSymbol (curve_degree f + 1) (curve_symbol f) x
  simp only [Radial.obs_apply, curve_value h, curve_coefficient, sum_mul, mul_assoc]
  --> ⊢ ∑ j ∈ range (curve_degree f + 1), ∑ x_1 ∈ range (curve_degree f + 1), curve_symbol f x_1 * (poisson_coefficient x_1 j * height x ^ (dims + 1 + 2 * j)) = …
  exact sum_comm.trans (sum_congr rfl fun i hi => by
    --> i : ℕ;  hi : i ∈ range (curve_degree f + 1)
    --> ⊢ ∑ x_1 ∈ range (curve_degree f + 1), curve_symbol f i * (poisson_coefficient i x_1 * height x ^ (dims + 1 + 2 * x_1)) = curve_symbol f i * mode dims i (height x)
    rw [mode_eq_sum (mem_range.1 hi), mul_sum])

/-- The assertions of the part `pair_curves`. -/
structure CurveFacts : Prop where
  scale : 0 < wave_scale
  overlap : 0 < zone_overlap
  combs : ∀ q < comb_count,
    zone_knot q 0 = 0 ∧ zone_knot q (comb_zones q) = 1 ∧ 2 * comb_degree q < comb_nodes q
  zones : ∀ q < comb_count, ∀ z < comb_zones q, 0 ≤ zone_knot q z ∧
    zone_knot q z ≤ zone_knot q (z + 1) ∧ 0 < zone_tilt q z ∧
      ∀ i < comb_nodes q, 0 < 1 - comb_node q z i ^ 2

/-- The shares of the zones add up to 1. -/
theorem CurveFacts.sum_zoneShare (h : CurveFacts) (hq : q < comb_count) (r x : ℝ) :
    ∑ z ∈ range (comb_zones q), zoneShare q z (height r) * x = x := by
  obtain ⟨first, last, -⟩ := h.combs q hq
  --> first : zone_knot q 0 = 0;  last : zone_knot q (comb_zones q) = 1
  have le : height r ≤ 1 := inv_le_one_of_one_le₀ (by simp [sq_nonneg])
  simp only [← sum_mul, zoneShare]
  --> ⊢ (∑ i ∈ range (comb_zones q), (step (zone_knot q) zone_overlap i (height r) - step (zone_knot q) zone_overlap (i + 1) (height r))) * x = x
  rw [sum_range_sub' (step _ _ · _),
    step_eq_zero (z := comb_zones q) h.overlap ⟨first ▸ height_pos r, last ▸ le⟩]
  --> ⊢ (step (zone_knot q) zone_overlap 0 (height r) - 0) * x = x
  simp [step]

/-- **If the function of each zone passes the test of a comb, then their blend is nonnegative.** -/
theorem CurveFacts.nonneg (h : CurveFacts) (hq : q < comb_count) {g : ℕ → ℝ → ℝ}
    (trig : ∀ z, IsTrig 0 (comb_degree q) (g z))
    (test : ∀ z < comb_zones q, ∀ j < comb_nodes q, 0 ≤ ∑ i ∈ range (comb_nodes q),
      comb_weight q j i * (comb_denominator q z i * g z (comb_radius q z i))) (hr : 0 ≤ r) :
    0 ≤ ∑ z ∈ range (comb_zones q), zoneShare q z (height r) * g z r := by
  refine sum_nonneg fun z hz => ?_
  --> z : ℕ;  hz : z ∈ range (comb_zones q)  ⊢ 0 ≤ zoneShare q z (height r) * g z r
  obtain ⟨first, -, enough⟩ := h.combs q hq
  --> first : zone_knot q 0 = 0;  enough : 2 * comb_degree q < comb_nodes q
  obtain ⟨pos, rise, tilt, finite⟩ := h.zones q hq z (mem_range.1 hz)
  --> pos : 0 ≤ zone_knot q z;  rise : zone_knot q z ≤ zone_knot q (z + 1);  tilt : 0 < zone_tilt q z
  --> finite : ∀ i < comb_nodes q, 0 < 1 - comb_node q z i ^ 2
  exact step_sub_mul_nonneg h.overlap rise (first ▸ height_pos r) <|
    (trig z).nonneg enough pos tilt (fun _ => rfl) finite (test z (mem_range.1 hz)) hr

end

end Jellium.Pairs

end Pairs.CurveFacts

section Pairs.TermFacts

/-! # The table of terms in the numerics states our rules

The data give a diagram and the number of a rule, from which the numerics build all its terms. We
read those as diagrams, and compare them with the theorems of `Pairs.Rules`, one rule at a time.

| `diagram_rule` | what the paper calls it | why it is sound          |
|----------------|-------------------------|--------------------------|
| 0              | parts                   | `Fluid.parts`            |
| 1              | Riccati                 | `Fluid.riccati`          |
| 2              | the force               | `Fluid.unfold`           |
| 3              | waves                   | `Fluid.spread_eq`        |
| 4              | crowding                | `Fluid.paired_roomForm`  |
| 5              | pressure                | `Fluid.paired_pressForm` |
| 6              | Schwarz                 | `Fluid.schwarz`          |
| 7              | (the energy itself)     | `Fluid.two_mul_internal` |

The rules 3 to 5 only expand one entry of a form. We use its positivity later, once we have
collected all its entries. So each term has a *family*, which says how it is summed.

| family  | its sum                                    |
|---------|--------------------------------------------|
| 1, 2, 3 | over so many distinct particles            |
| 4       | over all pairs, equal or not, as in a wave |
| 5       | in the form of the pressure                |
| `6 + j` | in the form of crowding, for the jump `j`  |
-/

open Finset Numerics

namespace Jellium.Pairs

open Ground

noncomputable section

variable {w r t u f : ℕ}

/-- The factor of a kind, if the free kernel is the curve `w`. -/
def factorOf (w kind : ℕ) : Factor :=
  if kind % 2 = 0 then if kind / 2 = 0 then .logWave else .potential (curve (kind / 2 - 1))
  else .radial (curve (kind_curve w (kind / 2)))

/-- What the kinds mean. -/
theorem factorOf_eq : factorOf w 0 = .logWave ∧ factorOf w 1 = .radial (curve w) ∧ ∀ f,
    factorOf w (2 * f + 2) = .potential (curve f) ∧ factorOf w (2 * f + 3) = .radial (curve f) := by
  grind [factorOf, kind_curve]

/-- An edge from four numbers. -/
def edgeOf (g : ℕ → ℕ) : Edge := ((g 0, g 1), g 2, g 3)

theorem forall_mem_ends {g : ℕ → ℕ → ℕ} {first n : ℕ} {P : ℕ × ℕ → Prop} :
    (∀ p ∈ ends ((List.range' first n).map (edgeOf <| g ·)), P p) ↔
      ∀ i < n, ∀ e < 2, P (g (first + i) (2 * e), g (first + i) (2 * e + 1)) := by
  simp only [ends, List.forall_mem_flatMap, List.range'_eq_map_range, List.forall_mem_map]
  --> ⊢ (∀ j ∈ List.range n, ∀ b ∈ [(edgeOf (g (first + j))).1, (edgeOf (g (first + j))).2], P b) ↔ …
  simp [edgeOf, Nat.le_one_iff_eq_zero_or_eq_one, -Prod.forall]

/-- The diagram of rule `r`, with its edges from the `first` on. -/
@[simps size] def diagramOf (w r first : ℕ) : Diagram where
  size := diagram_size r
  kind f := if f < diagram_size r then factorOf w (diagram_kind r f) else .logWave
  edges := (List.range' first (diagram_edges r + 1 - first)).map (edgeOf <| diagram_end r ·)

/-- Copy `u` in its line `t` of terms. -/
def termOf (w r t u : ℕ) : Diagram where
  size := term_size r t
  kind f := factorOf w (term_kind r t f)
  edges := ((List.range (term_edges r t)).map (edgeOf <| term_end r t u ·)).map
    (relabel (term_label r t))

variable {V : Obs (Point dims) ℝ} (S : Fluid V) (Ω : ℝ)

/-- The forms of the families from 5 on. -/
def formOf (family : ℕ) : S.Feature → S.Feature → ℝ :=
  if family = 5 then S.pressForm (curve wide_curve).obs wide_spare wide_mean Ω
  else S.roomForm (curve (jump_gain (family - 6))).obs (jump_price (family - 6))

/-- How a family sums a term of rule `r`. -/
def amount (w r family : ℕ) (D : Diagram) : ℝ :=
  if family < 4 then S.total family D
  else if 4 < family then S.paired (formOf S Ω family) (diagram_split r) D
  else S.spread (curve w) (diagram_split r) {diagramOf w r 1 with edges := D.edges}

/-- The sum of all its terms. -/
def ruleSum (w r : ℕ) : ℝ := ∑ t ∈ range (term_lines r), term_factor r t *
  ∑ u ∈ range (term_line r t 1), amount S Ω w r (term_line r t 0) (termOf w r t u)

/-- So many more factors of one kind, and so many copies of a further edge. -/
def Diagram.grow (D : Diagram) (factors : ℕ) (k : Factor) (links : ℕ) (e : Edge) : Diagram :=
  ⟨D.size + factors, (D.push k).kind, .replicate links e ++ D.edges⟩

/-- A flip changes nothing. -/
theorem amount_termOf : amount S Ω w r (term_line r t 0) (termOf w r t u) =
    amount S Ω w r (term_line r t 0) (Diagram.grow
      (if diagram_rule r = 3 ∧ t = 2 then (diagramOf w r 1).apart (diagram_split r)
        else diagramOf w r (term_first r t))
      (term_line r t 2) (factorOf w (term_line r t 3)) (term_line r t 4)
      (edgeOf (term_link r t u))) := by
  set D := Diagram.grow .. with hD
  --> ⊢ amount S Ω w r (term_line r t 0) (termOf w r t u) = amount S Ω w r (term_line r t 0) D
  suffices termOf w r t u =
      if diagram_flip r = 1 ∧ 2 ≤ term_line r t 0 ∧ term_line r t 0 < 4 then D.flip else D by
    --> this : termOf w r t u = if diagram_flip r = 1 ∧ 2 ≤ term_line r t 0 ∧ term_line r t 0 < 4 then D.flip else D
    grind [amount, Fluid.total_flip]
  have edges : (List.range (term_edges r t)).map (edgeOf <| term_end r t u ·) =
      List.replicate (term_line r t 4) (edgeOf (term_link r t u)) ++
        (diagramOf w r (term_first r t)).edges :=
    List.ext_getElem (by simp [term_edges, diagramOf]) (by grind [edgeOf, term_end, diagramOf])
  have other : other_label = Equiv.swap 0 1 := rfl
  have wave (h : diagram_rule r = 3) : term_line r 2 4 = 0 ∧ term_first r 2 = 1 := by
    simp [term_line, term_field, term_first, h]
  rw [hD, termOf, edges]
  unfold term_label relabel
  split_ifs with flip moved moved <;>
    simp +contextual [Diagram.grow, Diagram.flip, diagramOf, relabel, term_size, term_kind,
      funext_iff, apply_ite (factorOf w), ite_apply, wave, moved, other]

theorem is_touched_iff :
    is_touched r f = 0 ↔ ∀ p ∈ ends (diagramOf w r (term_first r 0)).edges, p.1 ≠ f := by
  rw [diagramOf, forall_mem_ends]
  --> ⊢ is_touched r f = 0 ↔ ∀ i < diagram_edges r + 1 - term_first r 0, ∀ e < 2, (diagram_end r (term_first r 0 + i) (2 * e), diagram_end r (term_first r 0 + i) (2 * e + 1)).1 ≠ f
  simp [is_touched]

theorem isBounded_of (h : is_bounded f = 1) : (curve f).IsBounded :=
  isBounded_curve (of_test h)

/-- If the numerics let a rule apply, then its diagram makes sense. -/
theorem fits_diagramOf (h : rule_applies w r = 1) :
    (diagramOf w r (term_first r 0)).Fits (diagram_labels r) := by
  obtain ⟨labels, kinds, -⟩ := of_test h
  --> labels : ∀ i < diagram_edges r + 1, ∀ e < 2, diagram_end r i (2 * e + 1) < diagram_labels r
  --> kinds : ∀ f < diagram_size r, if diagram_kind r f % 2 = 0 then is_touched r f ≠ 0 else 2 ≤ diagram_labels r ∧ (is_touched r f ≠ 0 ∨ is_bounded (kind_curve w (diagram_kind r f / 2)) = 1)
  refine ⟨forall_mem_ends.2 fun i _ => labels _ (by omega), fun f (hf : f < diagram_size r) => ?_⟩
  --> f : ℕ;  hf : f < diagram_size r
  --> ⊢ Factor.Fits (diagram_labels r) (∀ p ∈ ends (diagramOf w r (term_first r 0)).edges, p.1 ≠ f) ((diagramOf w r (term_first r 0)).kind f)
  have := kinds f hf
  --> this : if diagram_kind r f % 2 = 0 then is_touched r f ≠ 0 else 2 ≤ diagram_labels r ∧ (is_touched r f ≠ 0 ∨ is_bounded (kind_curve w (diagram_kind r f / 2)) = 1)
  rw [← is_touched_iff]
  --> ⊢ Factor.Fits (diagram_labels r) (is_touched r f = 0) ((diagramOf w r (term_first r 0)).kind f)
  simp only [diagramOf, hf, ite_true, factorOf]
  --> ⊢ Factor.Fits (diagram_labels r) (is_touched r f = 0) (if diagram_kind r f % 2 = 0 then if diagram_kind r f / 2 = 0 then Factor.logWave else Factor.potential (curve (diagram_kind r f / 2 - 1)) else Factor.radial (curve (kind_curve w (diagram_kind r f / 2))))
  split_ifs at this ⊢
  --> h✝¹ : diagram_kind r f % 2 = 0;  this : is_touched r f ≠ 0;  h✝ : diagram_kind r f / 2 = 0
  --> ⊢ Factor.Fits (diagram_labels r) (is_touched r f = 0) Factor.logWave
  exacts [this, this, ⟨this.1, fun h => isBounded_of (this.2.neg_resolve_left h)⟩]

/-- What Schwarz's inequality needs. -/
structure IsMajorant (r : ℕ) : Prop where
  crowd : S.Crowding (curve (jump_gain (diagram_jump r))).obs (jump_price (diagram_jump r))
  pos : ∀ x : Point dims, 0 ≤ (curve (jump_gain (diagram_jump r))).obs x
  flat : S.IsFlat wall_order wall_slope
  order : diagram_order r ∈ Icc 1 wall_order
  bounded : (curve (diagram_majorant r)).IsBounded
  le (x) : ∑ σ ∈ range (dims ^ diagram_order r), (Slope.of (curve (diagram_curve r)).obs).jet
      ((Fluid.digits dims (diagram_order r) σ).map unit) x ^ 2 ≤
    (curve (diagram_majorant r)).obs x ^ 2 * (curve (jump_gain (diagram_jump r))).obs x

theorem sum_range_mul (a b : ℕ) (φ : ℕ → ℕ → ℝ) :
    ∑ f ∈ range a, ∑ g ∈ range b, φ f g = ∑ u ∈ range (a * b), φ (u / b) (u % b) := by
  simp only [sum_range, ← Fintype.sum_prod_type']
  exact (Fintype.sum_equiv finProdFinEquiv.symm _ _ fun _ => rfl).symm

/-- **Only the pressure and the energy leave anything over.** -/
theorem mul_ruleSum_le {c : ℝ} (applies : rule_applies w r = 1)
    (hV : (curve potential_curve).obs = V) (zero : (curve zero_curve).obs (E := Point dims) = 0)
    (schwarz : diagram_rule r = 6 → 0 ≤ c ∧ IsMajorant S r) : c * ruleSum S Ω w r ≤
      (if diagram_rule r = 7 then c else 0) * (2 * (S.internal - chemical_potential * S.N)) +
      (if diagram_rule r = 5 then c * dims ^ diagram_edges r * 0 ^ diagram_size r else 0) *
        (wide_mean ^ 2 * Ω) := by
  obtain ⟨-, -, inside, split, opened, some, wide, empty, known⟩ :=
    of_test applies
  --> inside : diagram_rule r = 2 ∨ diagram_rule r = 3 ∨ ∀ i < diagram_edges r, ∀ e < 2, diagram_end r (1 + i) (2 * e) < diagram_size r
  --> split : diagram_split r ≤ diagram_size r
  --> opened : if diagram_rule r < 2 then diagram_labels r + diagram_rule r < 4 ∧ diagram_end r 0 0 = diagram_size r ∧ diagram_end r 0 1 = 0 ∧ diagram_end r 0 2 < diagram_size r else diagram_labels r = 1
  --> some : diagram_rule r ≠ 2 ∨ is_touched r (diagram_size r) ≠ 0 ∧ is_bounded (diagram_curve r) = 1
  --> wide : diagram_rule r ≠ 5 ∨ w = wide_curve
  --> empty : diagram_rule r < 6 ∨ diagram_size r = 0 ∧ diagram_edges r = 0;  known : diagram_rule r < 8
  have fits := fits_diagramOf applies
  --> fits : (diagramOf w r (term_first r 0)).Fits (diagram_labels r)
  have closed (h : diagram_rule r ∉ Icc 2 3) : (diagramOf w r 1).IsClosed :=
    forall_mem_ends.2 <| (inside.resolve_left (by grind)).resolve_left (by grind)
  -- Write the numerics' diagrams in the terms of `Pairs.Rules`.
  have link (h : diagram_rule r < 2) : diagramOf w r 0 =
      (diagramOf w r 1).link (diagram_size r, 0) (diagram_end r 0 2, diagram_end r 0 3) := by
    rw [ite_eq_left h] at opened
    --> opened : diagram_labels r + diagram_rule r < 4 ∧ diagram_end r 0 0 = diagram_size r ∧ diagram_end r 0 1 = 0 ∧ diagram_end r 0 2 < diagram_size r
    simp [diagramOf, Diagram.link, List.range'_succ, edgeOf, opened]
  have one (D : Diagram) (k e) :
      D.grow 1 k 0 e = D.push k ∧ D.grow 1 k 1 e = (D.push k).link e.1 e.2 := ⟨rfl, rfl⟩
  have none (e) : (diagramOf w r 1).grow 0 .logWave 0 e = diagramOf w r 1 ∧
      (diagramOf w r 1).grow 0 .logWave 1 e = (diagramOf w r 1).link e.1 e.2 := by
    simp +contextual [Diagram.grow, Diagram.link, diagramOf, funext_iff]
  have power (h : ¬diagram_rule r < 6) (a k b) :
      (diagramOf w r 1).grow a k b ((0, 0), 1, 0) = .power k a b := by
    simp [Diagram.grow, Diagram.power, diagramOf, funext_iff, empty.resolve_left h]
  have same : ⟨diagram_size r, (diagramOf w r 1).kind, (diagramOf w r 1).edges⟩ = diagramOf w r 1 :=
    rfl
  rw [Ne, Ne, is_touched_iff (w := w)] at some
  --> some : ¬diagram_rule r = 2 ∨ (¬∀ p ∈ ends (diagramOf w r (term_first r 0)).edges, p.1 ≠ diagram_size r) ∧ is_bounded (diagram_curve r) = 1
  simp only [ruleSum, amount_termOf]
  -- Take the eight rules in turn.
  --> ⊢ c * ∑ x ∈ range (term_lines r), term_factor r x * ∑ x_1 ∈ range (term_line r x 1), amount S Ω w r (term_line r x 0) ((if diagram_rule r = 3 ∧ x = 2 then (diagramOf w r 1).apart (diagram_split r) else diagramOf w r (term_first r x)).grow (term_line r x 2) (factorOf w (term_line r x 3)) (term_line r x 4) (edgeOf (term_link r x x_1))) ≤ …
  interval_cases h : diagram_rule r <;>
    simp only [term_lines, term_factor, term_line, term_first, term_link, edgeOf, h]
      at fits some ⊢ <;>
    simp [-Prod.forall, -Prod.exists] at opened closed link power some wide schwarz <;>
    simp +arith [term_field, sum_range_succ', factorOf_eq, power, one, none, amount, formOf, opened,
      link, same] at fits ⊢
  --> h : diagram_rule r = 0
  --> inside : 0 = 2 ∨ 0 = 3 ∨ ∀ i < diagram_edges r, ∀ e < 2, diagram_end r (1 + i) (2 * e) < diagram_size r
  --> empty : 0 < 6 ∨ diagram_size r = 0 ∧ diagram_edges r = 0;  known : 0 < 8
  --> opened : diagram_labels r < 4 ∧ …;  closed : (diagramOf w r 1).IsClosed
  --> link : diagramOf w r 0 = (diagramOf w r 1).link (diagram_size r, 0) (diagram_end r 0 2, diagram_end r 0 3)
  --> power some wide schwarz : True
  --> fits : ((diagramOf w r 1).link (diagram_size r, 0) (diagram_end r 0 2, diagram_end r 0 3)).Fits (diagram_labels r)
  --> ⊢ c * (∑ x ∈ range (diagram_size r), S.total (diagram_labels r) ((diagramOf w r 1).link (x, 0) (diagram_end r 0 2, diagram_end r 0 3)) + 2 * S.total (diagram_labels r) (((diagramOf w r 1).link (diagram_size r, 0) (diagram_end r 0 2, diagram_end r 0 3)).push Factor.logWave)) ≤ 0
  · exact (mul_eq_zero_of_right c ((add_comm ..).trans (S.parts closed opened.2.2.2 fits))).le
  --> h : diagram_rule r = 1
  --> inside : 1 = 2 ∨ 1 = 3 ∨ ∀ i < diagram_edges r, ∀ e < 2, diagram_end r (1 + i) (2 * e) < diagram_size r
  --> empty : 1 < 6 ∨ diagram_size r = 0 ∧ diagram_edges r = 0;  known : 1 < 8
  --> opened : diagram_labels r + 1 < 4 ∧ …;  closed : (diagramOf w r 1).IsClosed
  --> link : diagramOf w r 0 = (diagramOf w r 1).link (diagram_size r, 0) (diagram_end r 0 2, diagram_end r 0 3)
  --> power some wide schwarz : True
  --> fits : ((diagramOf w r 1).link (diagram_size r, 0) (diagram_end r 0 2, diagram_end r 0 3)).Fits (diagram_labels r)
  --> ⊢ (long)
  · refine (mul_eq_zero_of_right c (.trans ?_ (S.riccati hV closed opened.2.2.2 fits))).le
    have : diagram_labels r < 3 := by omega
    interval_cases diagram_labels r <;> simp [Fluid.gradients, sum_range_succ] <;> ring
  --> h : diagram_rule r = 2
  --> inside : 2 = 2 ∨ 2 = 3 ∨ ∀ i < diagram_edges r, ∀ e < 2, diagram_end r (1 + i) (2 * e) < diagram_size r
  --> empty : 2 < 6 ∨ diagram_size r = 0 ∧ diagram_edges r = 0;  known : 2 < 8
  --> opened : diagram_labels r = 1;  closed link power : True
  --> some : (∃ x ∈ ends (diagramOf w r 1).edges, x.1 = diagram_size r) ∧ is_bounded (diagram_curve r) = 1
  --> wide schwarz : True;  fits : (diagramOf w r 1).Fits 1
  --> ⊢ c * (-S.total 1 ((diagramOf w r 1).push (Factor.potential (curve zero_curve))) + -S.total 2 ((diagramOf w r 1).push (Factor.radial (curve (diagram_curve r)))) + S.total 1 ((diagramOf w r 1).push (Factor.potential (curve (diagram_curve r))))) ≤ 0
  · linear_combination c * S.unfold zero (isBounded_of some.2) fits some.1
  --> h : diagram_rule r = 3
  --> inside : 3 = 2 ∨ 3 = 3 ∨ ∀ i < diagram_edges r, ∀ e < 2, diagram_end r (1 + i) (2 * e) < diagram_size r
  --> empty : 3 < 6 ∨ diagram_size r = 0 ∧ diagram_edges r = 0;  known : 3 < 8
  --> opened : diagram_labels r = 1;  closed link power some wide schwarz : True
  --> fits : (diagramOf w r 1).Fits 1
  --> ⊢ c * (-S.total 2 (((diagramOf w r 1).apart (diagram_split r)).push (Factor.radial (curve w))) + -S.total 1 ((diagramOf w r 1).push (Factor.radial (curve w))) + S.spread (curve w) (diagram_split r) (diagramOf w r 1)) ≤ 0
  · linear_combination c * S.spread_eq (F := curve w) fits split
  --> h : diagram_rule r = 4
  --> inside : 4 = 2 ∨ 4 = 3 ∨ ∀ i < diagram_edges r, ∀ e < 2, diagram_end r (1 + i) (2 * e) < diagram_size r
  --> empty : 4 < 6 ∨ diagram_size r = 0 ∧ diagram_edges r = 0;  known : 4 < 8
  --> opened : diagram_labels r = 1;  closed : (diagramOf w r 1).IsClosed
  --> link power some wide schwarz : True;  fits : (diagramOf w r 1).Fits 1  ⊢ (long)
  · refine (mul_eq_zero_of_right c ?_).le
    simp [S.paired_roomForm closed fits split, Fluid.gradients, sum_Ico_eq_sum_range,
      sum_range_mul (diagram_split r), sum_range_succ]
    ring
  --> h : diagram_rule r = 5
  --> inside : 5 = 2 ∨ 5 = 3 ∨ ∀ i < diagram_edges r, ∀ e < 2, diagram_end r (1 + i) (2 * e) < diagram_size r
  --> empty : 5 < 6 ∨ diagram_size r = 0 ∧ diagram_edges r = 0;  known : 5 < 8
  --> opened : diagram_labels r = 1;  closed : (diagramOf w r 1).IsClosed;  link power some : True
  --> wide : w = wide_curve;  schwarz : True;  fits : (diagramOf w r 1).Fits 1
  --> ⊢ c * ((wide_mean * (0 ^ diagram_split r + 0 ^ (diagram_size r - diagram_split r)) - wide_spare) * S.total 1 (diagramOf w r 1) + -S.spread (curve w) (diagram_split r) (diagramOf w r 1) + S.paired (S.pressForm (curve wide_curve).obs wide_spare wide_mean Ω) (diagram_split r) (diagramOf w r 1)) ≤ … * (wide_mean ^ 2 * Ω)
  · rw [S.paired_pressForm closed split, wide]
    exact le_of_eq (by simp [diagramOf]; ring)
  --> h : diagram_rule r = 6
  --> inside : 6 = 2 ∨ 6 = 3 ∨ ∀ i < diagram_edges r, ∀ e < 2, diagram_end r (1 + i) (2 * e) < diagram_size r
  --> empty : 6 < 6 ∨ diagram_size r = 0 ∧ diagram_edges r = 0;  known : 6 < 8
  --> opened : diagram_labels r = 1;  closed : (diagramOf w r 1).IsClosed;  link : True
  --> power : ∀ (a : ℕ) (k : Factor) (b : ℕ), (diagramOf w r 1).grow a k b ((0, 0), 1, 0) = Diagram.power k a b
  --> some wide : True;  schwarz : 0 ≤ c ∧ IsMajorant S r;  fits : (diagramOf w r 1).Fits 1
  --> ⊢ c * (-(255 * ↑dims ^ diagram_order r * wall_slope ^ 2 * S.total 1 (Diagram.power Factor.logWave 0 0)) + -S.total 2 (Diagram.power (Factor.radial (curve (diagram_majorant r))) 2 1) + -(jump_price (diagram_jump r) * S.total 2 (Diagram.power (Factor.radial (curve (diagram_majorant r))) 2 0)) + 255 / 256 * S.total 1 (Diagram.power (Factor.potential (curve (diagram_curve r))) 2 (diagram_order r))) ≤ 0
  · obtain ⟨hc, crowd, pos, flat, order, bounded, le⟩ := schwarz
    --> hc : 0 ≤ c;  crowd : S.Crowding (curve (jump_gain (diagram_jump r))).obs (jump_price (diagram_jump r))
    --> pos : ∀ (x : Point dims), 0 ≤ (curve (jump_gain (diagram_jump r))).obs x
    --> flat : S.IsFlat wall_order wall_slope;  order : diagram_order r ∈ Icc 1 wall_order
    --> bounded : (curve (diagram_majorant r)).IsBounded
    --> le : ∀ (x : Point dims), ∑ σ ∈ range (dims ^ diagram_order r), ((Slope.of (curve (diagram_curve r)).obs).jet (Multiset.map unit (Fluid.digits dims (diagram_order r) σ))) x ^ 2 ≤ (curve (diagram_majorant r)).obs x ^ 2 * (curve (jump_gain (diagram_jump r))).obs x
    rw [S.total_power_zero]
    --> ⊢ c * (-(… * ↑S.N) + … + … + …) ≤ 0
    linear_combination c * S.schwarz crowd pos flat order bounded le
  --> h : diagram_rule r = 7
  --> inside : 7 = 2 ∨ 7 = 3 ∨ ∀ i < diagram_edges r, ∀ e < 2, diagram_end r (1 + i) (2 * e) < diagram_size r
  --> empty : 7 < 6 ∨ diagram_size r = 0 ∧ diagram_edges r = 0;  known : 7 < 8
  --> opened : diagram_labels r = 1;  closed : (diagramOf w r 1).IsClosed;  link : True
  --> power : ∀ (a : ℕ) (k : Factor) (b : ℕ), (diagramOf w r 1).grow a k b ((0, 0), 1, 0) = Diagram.power k a b
  --> some wide schwarz : True;  fits : (diagramOf w r 1).Fits 1
  --> ⊢ c * (-(2 * chemical_potential * S.total 1 (Diagram.power Factor.logWave 0 0)) + S.total 2 (Diagram.power (Factor.radial (curve potential_curve)) 1 0) + S.total 1 (Diagram.power Factor.logWave 2 1)) ≤ c * …
  · rw [S.total_power_zero]
    --> ⊢ c * (-(2 * chemical_potential * ↑S.N) + … + …) ≤ …
    linear_combination -c * S.two_mul_internal hV

end

end Jellium.Pairs

end Pairs.TermFacts

section Pairs.CodeFacts

/-! # From diagrams to monomials

Each component of a term is an integer times a product of jets. The numerics name every jet by a
prime. By unique factorisation, they can then collect equal products by comparing numbers. -/

open Finset Numerics

namespace Jellium.Pairs

noncomputable section

variable {α ι : Type*} {head x y z w r t u σ f : ℕ}

/-! ## Codes -/

/-- If the search in the table finds a number, then that number stands for these four. -/
theorem quadruple_eq (h : number_for head x y z ≠ 0) : (x ≠ 0 ∧ y ≠ 0 ∧ z ≠ 0) ∧
    letI q := quadruple (number_for head x y z); q 0 = head ∧ q 1 = x ∧ q 2 = y ∧ q 3 = z := by
  unfold number_for at h ⊢
  --> h : (if x = 0 ∨ y = 0 ∨ z = 0 then 0 else hash_probe head x y z 200) ≠ 0
  --> ⊢ (x ≠ 0 ∧ y ≠ 0 ∧ z ≠ 0) ∧ quadruple (if x = 0 ∨ y = 0 ∨ z = 0 then 0 else hash_probe head x y z 200) 0 = head ∧ quadruple (if x = 0 ∨ y = 0 ∨ z = 0 then 0 else hash_probe head x y z 200) 1 = x ∧ quadruple (if x = 0 ∨ y = 0 ∨ z = 0 then 0 else hash_probe head x y z 200) 2 = y ∧ quadruple (if x = 0 ∨ y = 0 ∨ z = 0 then 0 else hash_probe head x y z 200) 3 = z
  generalize 200 = tries at h ⊢
  --> tries : ℕ;  h : (if x = 0 ∨ y = 0 ∨ z = 0 then 0 else hash_probe head x y z tries) ≠ 0
  --> ⊢ (x ≠ 0 ∧ y ≠ 0 ∧ z ≠ 0) ∧ quadruple (if x = 0 ∨ y = 0 ∨ z = 0 then 0 else hash_probe head x y z tries) 0 = head ∧ quadruple (if x = 0 ∨ y = 0 ∨ z = 0 then 0 else hash_probe head x y z tries) 1 = x ∧ quadruple (if x = 0 ∨ y = 0 ∨ z = 0 then 0 else hash_probe head x y z tries) 2 = y ∧ quadruple (if x = 0 ∨ y = 0 ∨ z = 0 then 0 else hash_probe head x y z tries) 3 = z
  induction tries <;> rw [hash_probe] at h ⊢ <;> grind

variable (φ : ℕ → ℕ → ℕ → α)

/-- The values of `φ` on the triples whose primes make up a code. -/
def decode (code : ℕ) : Multiset α :=
  .map (fun p => φ (quadruple p 0) (quadruple p 1) (quadruple p 2)) code.primeFactorsList

@[simp] theorem decode_one : decode φ 1 = 0 := by simp [decode]

theorem decode_mul (h : x * y ≠ 0) : decode φ (x * y) = decode φ x + decode φ y := by
  rw [mul_ne_zero_iff] at h
  --> h : x ≠ 0 ∧ y ≠ 0
  simp only [decode, ← Multiset.map_add]
  --> ⊢ Multiset.map (fun p => φ (quadruple p 0) (quadruple p 1) (quadruple p 2)) ↑(x * y).primeFactorsList = Multiset.map (fun p => φ (quadruple p 0) (quadruple p 1) (quadruple p 2)) (↑x.primeFactorsList + ↑y.primeFactorsList)
  exact congrArg _ (Quot.sound (Nat.perm_primeFactorsList_mul h.1 h.2))

theorem decode_prod {s : Finset ι} {code : ι → ℕ} {M : ι → Multiset α} (h : ∏ i ∈ s, code i ≠ 0)
    (each : ∀ i ∈ s, code i ≠ 0 → decode φ (code i) = M i) :
    decode φ (∏ i ∈ s, code i) = ∑ i ∈ s, M i := by
  induction s using cons_induction <;> simp_all [decode_mul]

theorem decode_prime_for (h : prime_for head x y ≠ 0) :
    decode φ (prime_for head x y) = {φ head x y} ∧ x ≠ 0 := by
  obtain ⟨test, found⟩ := ite_ne_right_iff.1 h
  --> test : 2 ≤ number_for head x y 1 ∧ (∑ k ∈ range (number_for head x y 1), if number_for head x y 1 % k = 0 ∧ k ≠ 1 then 1 else 0) = 0
  --> found : number_for head x y 1 ≠ 0
  have prime : (number_for head x y 1).Prime := by
    simpa [Nat.prime_def_lt, Nat.dvd_iff_mod_eq_zero] using test
  rw [prime_for, if_prime, ite_eq_left test]
  --> ⊢ decode φ (number_for head x y 1) = {φ head x y} ∧ x ≠ 0
  simp [decode, Nat.primeFactorsList_prime prime, quadruple_eq found]

/-! ## The components of a term -/

variable (r t u σ f) in
/-- The derivatives of factor `f` in the component `σ`. -/
def armsOf : Multiset (ℕ × Fin dims) := ∑ i ∈ range (term_edges r t), ∑ e ∈ range 2,
  if end_factor r t u i e = f then {(end_label r t u i e, .ofNat dims (σ / dims ^ i))} else 0

theorem arms_termOf : arms id (termOf w r t u).edges σ f = armsOf r t u σ f := by
  unfold termOf armsOf end_label end_factor
  --> ⊢ arms id { size := term_size r t, kind := fun f => factorOf w (term_kind r t f), edges := List.map (relabel (term_label r t)) (List.map (fun x => edgeOf (term_end r t u x)) (List.range (term_edges r t))) }.edges σ f = ∑ i ∈ range (term_edges r t), ∑ e ∈ range 2, if term_end r t u i (2 * e) = f then {(term_label r t (term_end r t u i (2 * e)) (term_end r t u i (2 * e + 1)), Fin.ofNat dims (σ / dims ^ i))} else 0
  generalize term_end r t u = g
  --> g : ℕ → ℕ → ℕ
  --> ⊢ arms id { size := term_size r t, kind := …, edges := List.map (relabel (term_label r t)) (List.map (fun x => edgeOf (g x)) (List.range (term_edges r t))) }.edges σ f = ∑ i ∈ range (term_edges r t), ∑ e ∈ range 2, if g i (2 * e) = f then {(term_label r t (g i (2 * e)) (g i (2 * e + 1)), Fin.ofNat dims (σ / dims ^ i))} else 0
  induction term_edges r t generalizing σ g with
  --> ⊢ arms id { size := term_size r t, kind := …, edges := List.map (relabel (term_label r t)) (List.map (fun x => edgeOf (g x)) (List.range 0)) }.edges σ f = ∑ i ∈ range 0, …
  | zero => rfl
  | succ n ih =>
    --> n : ℕ
    --> ih : ∀ {σ : ℕ} (g : ℕ → ℕ → ℕ), arms id { size := term_size r t, kind := fun f => factorOf w (term_kind r t f), edges := List.map (relabel (term_label r t)) (List.map (fun x => edgeOf (g x)) (List.range n)) }.edges σ f = ∑ i ∈ range n, ∑ e ∈ range 2, if g i (2 * e) = f then {(term_label r t (g i (2 * e)) (g i (2 * e + 1)), Fin.ofNat dims (σ / dims ^ i))} else 0
    --> ⊢ arms id { size := term_size r t, kind := …, edges := List.map (relabel (term_label r t)) (List.map (fun x => edgeOf (g x)) (List.range (n + 1))) }.edges σ f = ∑ i ∈ range (n + 1), …
    simp only [sum_range_succ' _ n, pow_succ', ← Nat.div_div_eq_div_mul, ← ih]
    --> ⊢ arms id (List.map (relabel (term_label r t)) …) σ f = arms id (List.map (relabel (term_label r t)) (List.map (fun x => edgeOf (g (x + 1))) (List.range n))) (σ / dims) f + ∑ e ∈ range 2, if g 0 (2 * e) = f then {(term_label r t (g 0 (2 * e)) (g 0 (2 * e + 1)), Fin.ofNat dims (σ / dims ^ 0))} else 0
    simp only [List.range_succ_eq_map, List.map_cons, arms, attach, relabel, edgeOf, sum_range_succ,
      List.map_map, Function.comp_def, eq_comm (a := f), ← Multiset.singleton_add]
    split_ifs <;> simp [-Multiset.singleton_add] <;> abel

@[to_additive] theorem prod_map_armsOf [CommMonoid α] (g : ℕ × Fin dims → α) :
    ((armsOf r t u σ f).map g).prod = ∏ i ∈ range (term_edges r t), ∏ e ∈ range 2,
      if end_factor r t u i e = f then g (end_label r t u i e, .ofNat dims (σ / dims ^ i))
      else 1 := by
  simp only [armsOf, ← Multiset.coe_mapAddMonoidHom, map_sum, Multiset.prod_sum]
  --> ⊢ ∏ x ∈ range (term_edges r t), ∏ x_1 ∈ range 2, ((Multiset.mapAddMonoidHom g) (if end_factor r t u x x_1 = f then {(end_label r t u x x_1, Fin.ofNat dims (σ / dims ^ x))} else 0)).prod = …
  simp [apply_ite (Multiset.map g), apply_ite Multiset.prod]

theorem count_map_armsOf [DecidableEq α] (g : ℕ × Fin dims → α) (a : α) :
    ((armsOf r t u σ f).map g).count a =
      ((armsOf r t u σ f).map fun p => if g p = a then 1 else 0).sum := by
  induction armsOf r t u σ f using Multiset.induction <;>
    simp [Multiset.count_cons, eq_comm, add_comm, *]

theorem axis_count_eq (a : Fin dims) :
    axis_count r t u σ f a = ((armsOf r t u σ f).map (·.2)).count a := by
  simp only [count_map_armsOf, sum_map_armsOf, Fin.ext_iff]
  --> ⊢ axis_count r t u σ f ↑a = ∑ x ∈ range (term_edges r t), ∑ x_1 ∈ range 2, if end_factor r t u x x_1 = f then if ↑(Fin.ofNat dims (σ / dims ^ x)) = ↑a then 1 else 0 else 0
  rfl

theorem pairs_across_eq : pairs_across r t u σ f = across ((armsOf r t u σ f).map (·.2)) := by
  simp [pairs_across, across, sum_range, axis_count_eq]

/-- A derivative of `log ψ`, or of a sum over all pairs. -/
abbrev Variable := Factor × Multiset (ℕ × Fin dims)

/-- The monomial with a code. -/
def monomialOf : ℕ → Multiset Variable := decode fun kind arms _ =>
  (factorOf 0 kind, decode (fun label a _ => (label, .ofNat dims (a - 1))) arms)

variable (r t u) in
/-- The factors that have a given role. That is 0 if they depend only on the distance. Otherwise it
says whether they belong to the first or to the second feature of a form. -/
def withRole (role : ℕ) : Finset ℕ := {f ∈ range (term_size r t) | factor_role r t u f = role}

variable (w r t u σ) in
/-- Their product. -/
def featureOf (role : ℕ) : Multiset Variable :=
  ∑ f ∈ withRole r t u role, {(factorOf w (term_kind r t f), armsOf r t u σ f)}

/-- A feature can be read back from its code. -/
theorem monomialOf_feature_code {role : ℕ} (h : feature_code r t u σ role ≠ 0)
    (even : ∀ f ∈ withRole r t u role, term_kind r t f % 2 = 0) :
    monomialOf (feature_code r t u σ role) = featureOf w r t u σ role := by
  rw [feature_code, ← prod_filter] at h ⊢
  --> h : ∏ a ∈ range (term_size r t) with factor_role r t u a = role, prime_for (term_kind r t a) (arms_code r t u σ a) 1 ≠ 0
  --> ⊢ monomialOf (∏ a ∈ range (term_size r t) with factor_role r t u a = role, prime_for (term_kind r t a) (arms_code r t u σ a) 1) = featureOf w r t u σ role
  refine decode_prod _ h fun f hf h => (decode_prime_for _ h).1.trans ?_
  --> f : ℕ;  hf : f ∈ {a ∈ range (term_size r t) | factor_role r t u a = role}
  --> h : prime_for (term_kind r t f) (arms_code r t u σ f) 1 ≠ 0
  --> ⊢ {(factorOf 0 (term_kind r t f), decode (fun label a x => (label, Fin.ofNat dims (a - 1))) (arms_code r t u σ f))} = {(factorOf w (term_kind r t f), armsOf r t u σ f)}
  congr 2
  --> ⊢ factorOf 0 (term_kind r t f) = factorOf w (term_kind r t f)
  · simp [factorOf, even f hf]
  --> ⊢ decode (fun label a x => (label, Fin.ofNat dims (a - 1))) (arms_code r t u σ f) = armsOf r t u σ f
  refine decode_prod _ (decode_prime_for (0 : ℕ → ℕ → ℕ → ℕ) h).2 fun i _ h =>
    decode_prod _ h fun e _ => ?_
  --> i : ℕ;  x✝¹ : i ∈ range (term_edges r t)
  --> h : (∏ e ∈ range 2, if end_factor r t u i e = f then prime_for (end_label r t u i e) (edge_axis σ i + 1) 1 else 1) ≠ 0
  --> e : ℕ;  x✝ : e ∈ range 2
  --> ⊢ (if end_factor r t u i e = f then prime_for (end_label r t u i e) (edge_axis σ i + 1) 1 else 1) ≠ 0 → decode … (if end_factor r t u i e = f then prime_for (end_label r t u i e) (edge_axis σ i + 1) 1 else 1) = if end_factor r t u i e = f then {(end_label r t u i e, Fin.ofNat dims (σ / dims ^ i))} else 0
  split <;> simp +contextual [decode_prime_for, edge_axis, Fin.ext_iff]

/-- Values for the monomials of one family. -/
structure Scene where
  /-- All other families have the value zero. -/
  family : ℕ
  /-- The value of each jet of each curve. -/
  radial : ℕ → ℕ → ℕ → ℝ
  /-- The value of two features. -/
  form : Multiset Variable → Multiset Variable → ℝ

namespace Scene

variable (s : Scene) (w r t u)

/-- The value of a radial code, if the free kernel is `w`. -/
def weight (code : ℕ) : ℝ :=
  (decode (fun h n m => s.radial (kind_curve w h) (n - 1) (m - 1)) code).prod

/-- The value of a polynomial, which has a coefficient for each key. -/
def eval : (ℕ →₀ ℝ) →ₗ[ℝ] ℝ := Finsupp.linearCombination ℝ fun key =>
  letI q := quadruple key
  if q 0 = s.family then s.weight w (q 1) * s.form (monomialOf (q 2)) (monomialOf (q 3)) else 0

/-- The value of a component of a term. -/
def component (σ : ℕ) : ℝ :=
  (if s.family = 4 then
    (-1) ^ (term_edges r t + ∑ f ∈ range (diagram_split r), (armsOf r t u σ f).card) else 1) *
  (∏ f ∈ withRole r t u 0, letI M := (armsOf r t u σ f).map (·.2)
    multiplicity (armsOf r t u σ f) * (if s.family = 4 then 0 ^ across M else 1) *
      s.radial (kind_curve w (term_kind r t f / 2)) (M.count 0) (across M)) *
  s.form (featureOf w r t u σ 1) (featureOf w r t u σ 2)

variable {w r t u} in
/-- The numerics find each component's sign and multiplicity. -/
theorem component_eq (h : term_line r t 0 = s.family) : s.component w r t u σ =
    term_sign r t u * component_ways r t u σ * ((∏ f ∈ withRole r t u 0, s.radial
      (kind_curve w (term_kind r t f / 2)) (axis_count r t u σ f 0) (pairs_across r t u σ f)) *
        s.form (featureOf w r t u σ 1) (featureOf w r t u σ 2)) := by
  have card (M : Multiset (ℕ × Fin dims)) : M.card = (M.map fun _ => 1).sum := by simp
  --> card : ∀ (M : Multiset (ℕ × Fin dims)), M.card = (Multiset.map (fun x => 1) M).sum
  have ways (f) : ways ((armsOf r t u σ f).map (·.2)) =
      ∏ a ∈ range dims, if a = 0 then 1 else pairing_count (axis_count r t u σ f a) := by
    simp [ways, prod_range, axis_count_eq, pairing_count_eq]
  simp only [component, term_sign, component_ways, ← prod_filter (factor_role r t u · = 0), h, card,
    multiplicity, ways, ← axis_count_eq, pairs_across_eq, prod_map_armsOf, sum_map_armsOf,
    prod_mul_distrib]
  push_cast
  simp only [mul_assoc]
  rfl

end Scene

/-- The monomials of rule `r`. -/
def listed (r : ℕ) : ℕ →₀ ℝ := ∑ j ∈ range (listed_count r),
  .single (listed_key (listed_start r + j)) (listed_factor (listed_start r + j))

theorem times_listed_eq_zero :
    times_listed r x = 0 ↔ ∀ j < listed_count r, listed_key (listed_start r + j) ≠ x := by
  simp [times_listed]

theorem listed_apply : listed r x = listed_coefficient r x := by
  simp only [listed, listed_coefficient, Finsupp.finsetSum_apply, Finsupp.single_apply]
  --> ⊢ (∑ x_1 ∈ range (listed_count r), if listed_key (listed_start r + x_1) = x then listed_factor (listed_start r + x_1) else 0) = if times_listed r x = 0 then 0 else ∑ j ∈ range (listed_count r), if listed_key (listed_start r + j) = x then listed_factor (listed_start r + j) else 0
  exact right_eq_ite_iff.2 fun h => sum_eq_zero (by simp_all [times_listed_eq_zero])

variable (r t u) in
/-- What the numerics assert about each term. -/
def IsTidy : Prop := (∀ i < term_edges r t, ∀ e < 2, end_factor r t u i e < term_size r t) ∧
  (∀ f < term_size r t, factor_role r t u f = 0 ∨ term_kind r t f % 2 = 0) ∧
  (term_line r t 0 ≠ 4 ∨ term_line r t 2 = 1 ∧ term_line r t 3 = 1) ∧
  (term_line r t 0 ≤ 4 ∨ term_line r t 2 = 0 ∧ term_line r t 0 < 6 + jump_count)

/-- The assertions of the part `pair_codes`. -/
structure CodeFacts : Prop where
  tidy : ∀ r < diagram_count, ∀ t < term_lines r, ∀ u < term_line r t 1, IsTidy r t u
  listed : ∀ r < diagram_count, is_listed r = 1

/-- **The listed monomials of a rule have the same value as its terms.** -/
theorem CodeFacts.eval_listed (h : CodeFacts) (hr : r < diagram_count) (s : Scene) :
    s.eval w (Pairs.listed r) = ∑ t ∈ range (term_lines r), ∑ u ∈ range (term_line r t 1),
      if term_line r t 0 = s.family then
        term_factor r t * ∑ σ ∈ range (dims ^ term_edges r t), s.component w r t u σ else 0 := by
  obtain ⟨covered, equal⟩ := of_test (h.listed r hr)
  let c (t u σ) := term_factor r t * term_sign r t u * component_ways r t u σ
  replace covered {t u σ} (ht : t ∈ range (term_lines r)) (hu : u ∈ range (term_line r t 1))
      (hσ : σ ∈ range (dims ^ term_edges r t)) (h : c t u σ ≠ 0) :
      component_key r t u σ ≠ 0 ∧ times_listed r (component_key r t u σ) ≠ 0 := by
    simp only [c, mem_range, mul_ne_zero_iff, Nat.cast_ne_zero] at ht hu hσ h
    --> ht : t < term_lines r;  hu : u < term_line r t 1;  hσ : σ < dims ^ term_edges r t
    --> h : (term_factor r t ≠ 0 ∧ term_sign r t u ≠ 0) ∧ component_ways r t u σ ≠ 0
    simpa [hu, hσ, h] using covered t ht u hu σ hσ
  -- The list collects the components by their keys, and leaves none out.
  have eq : Pairs.listed r = ∑ t ∈ range (term_lines r), ∑ u ∈ range (term_line r t 1),
      ∑ σ ∈ range (dims ^ term_edges r t), .single (component_key r t u σ) (c t u σ) := by
    ext key
    --> key : ℕ  ⊢ (Pairs.listed r) key = (∑ t ∈ range (term_lines r), …) key
    simp only [listed_apply, Finsupp.finsetSum_apply, Finsupp.single_apply]
    --> ⊢ listed_coefficient r key = ∑ x ∈ range (term_lines r), ∑ x_1 ∈ range (term_line r x 1), ∑ x_2 ∈ range (dims ^ term_edges r x), if component_key r x x_1 x_2 = key then c x x_1 x_2 else 0
    by_cases none : times_listed r key = 0
    --> none : times_listed r key = 0
    · exact (ite_eq_left none).trans <| .symm <| sum_eq_zero fun t ht => sum_eq_zero fun u hu =>
        sum_eq_zero fun σ hσ => ite_eq_right_iff.2 fun eq =>
          by_contra fun h => (covered ht hu hσ h).2 (eq ▸ none)
    --> none : ¬times_listed r key = 0
    obtain ⟨j, hj, rfl⟩ := by simpa [times_listed_eq_zero] using none
    --> j : ℕ;  hj : j < listed_count r;  none : ¬times_listed r (listed_key (listed_start r + j)) = 0
    --> ⊢ listed_coefficient r (listed_key (listed_start r + j)) = ∑ x ∈ range (term_lines r), ∑ x_1 ∈ range (term_line r x 1), ∑ x_2 ∈ range (dims ^ term_edges r x), if component_key r x x_1 x_2 = listed_key (listed_start r + j) then c x x_1 x_2 else 0
    simp only [← equal j hj, Nat.cast_sum, mul_sum]
    congr! 3 with t _ u hu σ hσ
    --> t : ℕ;  a✝ : t ∈ range (term_lines r);  u : ℕ;  hu : u ∈ range (term_line r t 1);  σ : ℕ
    --> hσ : σ ∈ range (dims ^ term_edges r t)  ⊢ (long)
    simp only [c, mem_range.1 hu, mem_range.1 hσ, ite_true, true_and]
    --> ⊢ term_factor r t * term_sign r t u * ↑(if (if (if term_factor r t * term_sign r t u ≠ 0 then component_ways r t u σ else 0) = 0 then 0 else component_key r t u σ) = listed_key (listed_start r + j) then if term_factor r t * term_sign r t u ≠ 0 then component_ways r t u σ else 0 else 0) = if component_key r t u σ = listed_key (listed_start r + j) then term_factor r t * term_sign r t u * ↑(component_ways r t u σ) else 0
    generalize term_factor r t * term_sign r t u = a
    --> a : ℝ
    --> ⊢ a * ↑(if (if (if a ≠ 0 then component_ways r t u σ else 0) = 0 then 0 else component_key r t u σ) = listed_key (listed_start r + j) then if a ≠ 0 then component_ways r t u σ else 0 else 0) = if … then a * ↑(component_ways r t u σ) else 0
    by_cases h : a = 0 <;> cases component_ways r t u σ <;> simp [h]
  -- It remains to decode the key of one component.
  simp only [eq, map_sum, mul_sum, ite_sum_zero]
  --> ⊢ (∑ x ∈ range (term_lines r), ∑ x_1 ∈ range (term_line r x 1), ∑ x_2 ∈ range (dims ^ term_edges r x), (Scene.eval w s) fun₀ | component_key r x x_1 x_2 => c x x_1 x_2) = ∑ x ∈ range (term_lines r), ∑ x_1 ∈ range (term_line r x 1), ∑ x_2 ∈ range (dims ^ term_edges r x), if term_line r x 0 = s.family then term_factor r x * Scene.component w r x x_1 s x_2 else 0
  congr! 3 with t ht u hu σ hσ
  --> t : ℕ;  ht : t ∈ range (term_lines r);  u : ℕ;  hu : u ∈ range (term_line r t 1);  σ : ℕ
  --> hσ : σ ∈ range (dims ^ term_edges r t)
  --> ⊢ ((Scene.eval w s) fun₀ | component_key r t u σ => c t u σ) = if term_line r t 0 = s.family then term_factor r t * Scene.component w r t u s σ else 0
  rw [ite_congr rfl (fun h => by rw [s.component_eq h]) fun _ => rfl, ← mul_assoc,
    ← mul_assoc (term_factor r t)]
  --> ⊢ … = if term_line r t 0 = s.family then term_factor r t * term_sign r t u * ↑(component_ways r t u σ) * ((∏ f ∈ withRole r t u 0, s.radial (kind_curve w (term_kind r t f / 2)) (axis_count r t u σ f 0) (pairs_across r t u σ f)) * s.form (featureOf w r t u σ 1) (featureOf w r t u σ 2)) else 0
  by_cases zero : c t u σ = 0
  --> zero : c t u σ = 0
  · simp only [c] at zero
    --> zero : term_factor r t * term_sign r t u * ↑(component_ways r t u σ) = 0
    simp [c, zero]
  --> zero : ¬c t u σ = 0
  obtain ⟨⟨radial, left, right⟩, fields⟩ := quadruple_eq (covered ht hu hσ zero).1
  --> radial : radial_code r t u σ ≠ 0;  left : feature_code r t u σ 1 ≠ 0
  --> right : feature_code r t u σ 2 ≠ 0
  have even := (h.tidy r hr t (mem_range.1 ht) u (mem_range.1 hu)).2.1
  --> even : ∀ f < term_size r t, factor_role r t u f = 0 ∨ term_kind r t f % 2 = 0
  clear covered equal eq
  simp only [Scene.eval, Finsupp.linearCombination_single, component_key, fields]
  --> ⊢ (c t u σ • if term_line r t 0 = s.family then Scene.weight w s (radial_code r t u σ) * s.form (monomialOf (feature_code r t u σ 1)) (monomialOf (feature_code r t u σ 2)) else 0) = …
  rw [radial_code, ← prod_filter] at radial ⊢
  --> radial : ∏ a ∈ range (term_size r t) with factor_role r t u a = 0, prime_for (term_kind r t a / 2) (axis_count r t u σ a 0 + 1) (pairs_across r t u σ a + 1) ≠ 0
  --> ⊢ (c t u σ • if term_line r t 0 = s.family then Scene.weight w s (∏ a ∈ range (term_size r t) with factor_role r t u a = 0, prime_for (term_kind r t a / 2) (axis_count r t u σ a 0 + 1) (pairs_across r t u σ a + 1)) * … else 0) = …
  rw [monomialOf_feature_code (w := w) left, monomialOf_feature_code (w := w) right, Scene.weight,
    decode_prod _ radial fun _ _ h => (decode_prime_for _ h).1]
  · simp [c, Multiset.prod_sum, withRole, mul_assoc]
  --> ⊢ ∀ f ∈ withRole r t u 2, term_kind r t f % 2 = 0
  all_goals grind [withRole]

end

end Jellium.Pairs

end Pairs.CodeFacts

section Pairs.BlockFacts

/-! # The certificate is a sum of squares

The laws of the certificate deposit their monomials in the entries of some matrices. Those depend on
the distance or the wave number, and they are positive because their control points are. -/

open Finset Numerics

namespace Jellium.Pairs

open Ground

noncomputable section

variable {ι : Type*} {s : Scene} {r : ℝ} {i b : ℕ}

/-- The scene is one of those that the numerics test, at the distance `r`. -/
structure Scene.IsAt (s : Scene) (r : ℝ) : Prop where
  nonneg : 0 ≤ r
  radial (f n m : ℕ) : s.radial f n m =
    if s.family = 4 then symbol_at f (wave_scale * r) * (wave_scale * r) ^ n
    else (curve f).profile n m (if s.family < 2 then 0 else r)
  merge (P Q : Multiset Variable) : s.family < 4 → s.form (P + Q) 0 = s.form P Q
  squares {n : ℕ} {Q : ℕ → ℕ → ℝ} (P : ℕ → Multiset Variable) : psd n Q →
    0 ≤ ∑ x ∈ range n, ∑ y ∈ range n, Q x y * s.form (P x) (P y)

/-- The assertions of the part `pair_blocks`. -/
structure BlockFacts : Prop where
  degrees : ∀ i < item_count,
    comb_raise (item_comb i) + ∑ j ∈ range (item_size i), jet_span i j ≤ item_top i ∧
      item_top i ≤ comb_raise (item_comb i) + comb_degree (item_comb i)
  jets : ∀ i < item_count, ∀ j < item_size i, item_curve i j < global_curves ∨
    j = 0 ∧ item_jet i j 1 = 0 ∧ item_jet i j 2 = 0 ∧ item_family i / 2 = 1 ∧ item_comb i = 0
  balance : ∀ law < law_count, (∀ k < law_uses law, ∀ j < listed_count (law_rule law k),
      law_excess law (listed_key (listed_start (law_rule law k) + j)) = 0) ∧
    ∀ j < law_deposits law, law_excess law (deposit_key (deposit_start law + j)) = 0
  receipts : ∀ b < block_total, ∀ x < block_rows b, ∀ y < block_rows b, ∀ k < receipt_count b x y,
    is_receipt b x y k = 1
  total : ∑ law ∈ range law_count, law_deposits law = ∑ b ∈ range block_total,
    ∑ x ∈ range (block_rows b), ∑ y ∈ range (block_rows b), receipt_count b x y
  combs : ∀ b < block_total, block_comb b < comb_count ∧ comb_nodes (block_comb b) ≤ item_nodes
  controls : ∀ j < item_nodes, ∀ b < block_total, ∀ z < comb_zones (block_comb b),
    comb_nodes (block_comb b) ≤ j ∨ psd (block_rows b) (block_control b z j)

theorem isTrig_jet_value (i z j : ℕ) :
    IsTrig (jet_top i j - jet_span i j) (jet_span i j) fun r => jet_value i j z r (height r) := by
  simp only [jet_value]
  split_ifs
  --> h✝ : global_curves ≤ item_curve i j
  --> ⊢ IsTrig (↑(jet_top i j) - ↑(jet_span i j)) (jet_span i j) fun r => local_curve (item_curve i j) z (height r)
  on_goal 1 => refine (isTrig_local_curve ..).mono ?_
  on_goal 2 => refine (IsTrig.const _).mono ?_
  on_goal 3 => refine ((IsTrig.polynomial ..).mul ((IsTrig.id.const_mul _).pow _)).mono ?_
  on_goal 4 => refine (isTrig_curve_jet ..).mono ?_
  --> ⊢ ↑(jet_top i j) - ↑(jet_span i j) ≤ ↑dims + 1 ∧ ↑dims + 1 + ↑local_degree ≤ ↑(jet_top i j) - ↑(jet_span i j) + ↑(jet_span i j)
  all_goals grind [jet_top, jet_span]

/-- The entry of a block, if the items have the values `g`. -/
def entryOf (b : ℕ) (g : ℕ → ℝ) (x y : ℕ) : ℝ := ∑ k ∈ range (receipt_count b x y),
  receipt_factor (receipt_start b x y + k) * g (receipt_item (receipt_start b x y + k))

/-- The true value of an item, apart from its power of `c`. -/
def Scene.item (s : Scene) (i : ℕ) : ℝ :=
  ∏ j ∈ range (item_size i), s.radial (item_curve i j) (item_jet i j 1) (item_jet i j 2)

namespace BlockFacts

variable (h : BlockFacts) (curves : CurveFacts)
include h

theorem isTrig_item (hi : i < item_count) (z : ℕ) :
    IsTrig 0 (comb_degree (item_comb i)) (item_value i z) := by
  unfold item_value
  --> ⊢ IsTrig 0 (comb_degree (item_comb i)) fun r => have c := cosine_at r; c ^ comb_fade (item_comb i) / c ^ comb_raise (item_comb i) * ∏ j ∈ range (item_size i), jet_value i j z r c
  simp only [cosine_at_eq, ← zpow_natCast, ← zpow_sub₀ (height_pos _).ne']
  --> ⊢ IsTrig 0 (comb_degree (item_comb i)) fun r => height r ^ (↑(comb_fade (item_comb i)) - ↑(comb_raise (item_comb i))) * ∏ x ∈ range (item_size i), jet_value i x z r (height r)
  refine ((IsTrig.height_zpow _).mul (.prod (isTrig_jet_value i z))).mono ?_
  --> ⊢ 0 ≤ ↑(comb_fade (item_comb i)) - ↑(comb_raise (item_comb i)) + ∑ i_1 ∈ range (item_size i), (↑(jet_top i i_1) - ↑(jet_span i i_1)) ∧ ↑(comb_fade (item_comb i)) - ↑(comb_raise (item_comb i)) + ∑ i_1 ∈ range (item_size i), (↑(jet_top i i_1) - ↑(jet_span i i_1)) + ↑(0 + ∑ i_1 ∈ range (item_size i), jet_span i i_1) ≤ 0 + ↑(comb_degree (item_comb i))
  have := h.degrees i hi
  --> this : comb_raise (item_comb i) + ∑ j ∈ range (item_size i), jet_span i j ≤ item_top i ∧ item_top i ≤ comb_raise (item_comb i) + comb_degree (item_comb i)
  simp only [item_top, sum_sub_distrib, ← Nat.cast_sum] at this ⊢
  --> this : … ≤ comb_fade (item_comb i) + ∑ j ∈ range (item_size i), jet_top i j ∧ comb_fade (item_comb i) + ∑ j ∈ range (item_size i), jet_top i j ≤ …
  --> ⊢ 0 ≤ … + (↑(∑ x ∈ range (item_size i), jet_top i x) - ↑(∑ x ∈ range (item_size i), jet_span i x)) ∧ … + (↑(∑ x ∈ range (item_size i), jet_top i x) - ↑(∑ x ∈ range (item_size i), jet_span i x)) + ↑(0 + ∑ x ∈ range (item_size i), jet_span i x) ≤ 0 + ↑(comb_degree (item_comb i))
  omega

include curves in
/-- Only one factor of an item may depend on the zone, so the item is a blend too. -/
theorem sum_item_value (hs : s.IsAt r) (hi : i < item_count) (family : item_family i = s.family)
    {q : ℕ} (comb : item_comb i = q) (hq : q < comb_count) :
    ∑ z ∈ range (comb_zones q), zoneShare q z (height r) * item_value i z r =
      height r ^ comb_fade q / height r ^ comb_raise q * s.item i := by
  subst comb
  --> hq : item_comb i < comb_count
  --> ⊢ ∑ z ∈ range (comb_zones (item_comb i)), zoneShare (item_comb i) z (height r) * item_value i z r = height r ^ comb_fade (item_comb i) / height r ^ comb_raise (item_comb i) * s.item i
  have global {j} (hj : item_curve i j < global_curves) (z) : jet_value i j z r (height r) =
      s.radial (item_curve i j) (item_jet i j 1) (item_jet i j 2) := by
    have one : height (0 : ℝ) = 1 := by simp [height_apply]
    grind [hs.radial, jet_value, curve_jet_eq]
  have jets := h.jets i hi
  --> jets : ∀ j < item_size i, item_curve i j < global_curves ∨ j = 0 ∧ item_jet i j 1 = 0 ∧ item_jet i j 2 = 0 ∧ item_family i / 2 = 1 ∧ item_comb i = 0
  simp only [item_value, cosine_at_eq, mul_left_comm (zoneShare ..), ← mul_sum, Scene.item]
  --> ⊢ … * ∑ i_1 ∈ range (comb_zones (item_comb i)), zoneShare (item_comb i) i_1 (height r) * ∏ x ∈ range (item_size i), jet_value i x i_1 r (height r) = height r ^ comb_fade (item_comb i) / height r ^ comb_raise (item_comb i) * ∏ j ∈ range (item_size i), s.radial (item_curve i j) (item_jet i j 1) (item_jet i j 2)
  congr 1
  --> ⊢ ∑ i_1 ∈ range (comb_zones (item_comb i)), zoneShare (item_comb i) i_1 (height r) * ∏ x ∈ range (item_size i), jet_value i x i_1 r (height r) = ∏ j ∈ range (item_size i), s.radial (item_curve i j) (item_jet i j 1) (item_jet i j 2)
  generalize item_size i = n at jets
  --> n : ℕ
  --> jets : ∀ j < n, item_curve i j < global_curves ∨ j = 0 ∧ item_jet i j 1 = 0 ∧ item_jet i j 2 = 0 ∧ item_family i / 2 = 1 ∧ item_comb i = 0
  --> ⊢ ∑ i_1 ∈ range (comb_zones (item_comb i)), … * ∏ x ∈ range n, jet_value i x i_1 r (height r) = ∏ j ∈ range n, …
  induction n with
  --> jets : ∀ j < 0, item_curve i j < global_curves ∨ j = 0 ∧ item_jet i j 1 = 0 ∧ item_jet i j 2 = 0 ∧ item_family i / 2 = 1 ∧ item_comb i = 0
  --> ⊢ ∑ i_1 ∈ range (comb_zones (item_comb i)), … * ∏ x ∈ range 0, jet_value i x i_1 r (height r) = ∏ j ∈ range 0, …
  | zero => exact curves.sum_zoneShare hq ..
  | succ n ih =>
    --> ih : (∀ j < n, item_curve i j < global_curves ∨ j = 0 ∧ item_jet i j 1 = 0 ∧ item_jet i j 2 = 0 ∧ item_family i / 2 = 1 ∧ item_comb i = 0) → ∑ i_1 ∈ range (comb_zones (item_comb i)), zoneShare (item_comb i) i_1 (height r) * ∏ x ∈ range n, jet_value i x i_1 r (height r) = ∏ j ∈ range n, s.radial (item_curve i j) (item_jet i j 1) (item_jet i j 2)
    --> jets : ∀ j < n + 1, …
    --> ⊢ ∑ i_1 ∈ range (comb_zones (item_comb i)), … * ∏ x ∈ range (n + 1), jet_value i x i_1 r (height r) = ∏ j ∈ range (n + 1), …
    by_cases hn : item_curve i n < global_curves
    --> hn : item_curve i n < global_curves
    · simp only [prod_range_succ, global hn, ← mul_assoc, ← sum_mul, ih (by grind)]
    --> hn : ¬item_curve i n < global_curves
    obtain ⟨rfl, along, across, pairs, first⟩ := (jets n n.lt_succ_self).resolve_left hn
    --> ih : (∀ j < 0, …) → ∑ i_1 ∈ range (comb_zones (item_comb i)), … * ∏ x ∈ range 0, jet_value i x i_1 r (height r) = ∏ j ∈ range 0, …
    --> jets : ∀ j < 0 + 1, …;  hn : ¬item_curve i 0 < global_curves;  along : item_jet i 0 1 = 0
    --> across : item_jet i 0 2 = 0;  pairs : item_family i / 2 = 1;  first : item_comb i = 0
    --> ⊢ ∑ i_1 ∈ range (comb_zones (item_comb i)), … * ∏ x ∈ range (0 + 1), jet_value i x i_1 r (height r) = ∏ j ∈ range (0 + 1), …
    have : s.family ≠ 4 ∧ ¬s.family < 2 := by omega
    simp [hs.radial, jet_value, not_lt.1 hn, along, across, first, this, Radial.axial, curve, hn,
      Radial.of]

include curves in
/-- **Each block is positive at every distance.** -/
theorem psd_entryOf (hs : s.IsAt r) (hb : b < block_total)
    (family : block_family b = s.family) : psd (block_rows b) (entryOf b s.item) := by
  intro v
  -- For a fixed vector, the quadratic form is one sum of items.
  --> v : ℕ → ℝ
  let slots := (range (block_rows b) ×ˢ range (block_rows b)).sigma fun p =>
    range (receipt_count b p.1 p.2)
  let n (p : Σ _ : ℕ × ℕ, ℕ) := receipt_start b p.1.1 p.1.2 + p.2
  have flat (v g : ℕ → ℝ) : ∑ x ∈ range (block_rows b), ∑ y ∈ range (block_rows b),
      v x * entryOf b g x y * v y =
        ∑ p ∈ slots, v p.1.1 * v p.1.2 * receipt_factor (n p) * g (receipt_item (n p)) := by
    simp only [slots, n, sum_sigma, sum_product, entryOf, mul_right_comm (v _) _ (v _)]
    --> ⊢ ∑ x ∈ range (block_rows b), ∑ y ∈ range (block_rows b), v x * v y * ∑ k ∈ range (receipt_count b x y), receipt_factor (receipt_start b x y + k) * g (receipt_item (receipt_start b x y + k)) = ∑ x ∈ range (block_rows b), ∑ x_1 ∈ range (block_rows b), ∑ x_2 ∈ range (receipt_count b x x_1), v x * v x_1 * receipt_factor (receipt_start b x x_1 + x_2) * g (receipt_item (receipt_start b x x_1 + x_2))
    simp only [mul_sum, mul_assoc]
  have fits {p} (hp : p ∈ slots) : letI i := receipt_item (n p); i < item_count ∧
      item_comb i = block_comb b ∧ item_family i = block_family b := by
    simp only [slots, mem_sigma, mem_product, mem_range] at hp
    --> hp : (p.fst.1 < block_rows b ∧ p.fst.2 < block_rows b) ∧ p.snd < receipt_count b p.fst.1 p.fst.2
    have := of_test (h.receipts b hb _ hp.1.1 _ hp.1.2 _ hp.2)
    tauto
  have pos := height_pos r
  -- That sum passes its comb's test, since its control points are the control matrices' forms.
  --> pos : 0 < height r
  have blend := curves.nonneg (h.combs b hb).1 (r := r) (g := fun z r =>
      ∑ p ∈ slots, v p.1.1 * v p.1.2 * receipt_factor (n p) * item_value (receipt_item (n p)) z r)
    (fun z => .sum fun p hp => .const_mul ((fits hp).2.1 ▸ h.isTrig_item (fits hp).1 z) _)
    (fun z hz j hj => ?_) hs.nonneg
  --> blend : 0 ≤ ∑ z ∈ range (comb_zones (block_comb b)), zoneShare (block_comb b) z (height r) * ∑ p ∈ slots, v p.fst.1 * v p.fst.2 * receipt_factor (n p) * item_value (receipt_item (n p)) z r
  · refine nonneg_of_mul_nonneg_right (blend.trans_eq ?_)
      (div_pos (pow_pos pos (comb_fade (block_comb b))) (pow_pos pos (comb_raise (block_comb b))))
    --> ⊢ ∑ z ∈ range (comb_zones (block_comb b)), zoneShare (block_comb b) z (height r) * ∑ p ∈ slots, v p.fst.1 * v p.fst.2 * receipt_factor (n p) * item_value (receipt_item (n p)) z r = height r ^ comb_fade (block_comb b) / height r ^ comb_raise (block_comb b) * …
    simp only [flat, mul_sum, sum_comm (t := slots), mul_left_comm (zoneShare ..)]
    --> ⊢ ∑ y ∈ slots, ∑ x ∈ range (comb_zones (block_comb b)), v y.fst.1 * v y.fst.2 * receipt_factor (n y) * (zoneShare (block_comb b) x (height r) * item_value (receipt_item (n y)) x r) = ∑ i ∈ slots, … * (v i.fst.1 * v i.fst.2 * receipt_factor (n i) * s.item (receipt_item (n i)))
    congr! 1 with p hp
    --> p : (_ : ℕ × ℕ) × ℕ;  hp : p ∈ slots
    --> ⊢ ∑ x ∈ range (comb_zones (block_comb b)), v p.fst.1 * v p.fst.2 * receipt_factor (n p) * (… * item_value (receipt_item (n p)) x r) = … * (v p.fst.1 * v p.fst.2 * receipt_factor (n p) * s.item (receipt_item (n p)))
    simp only [← mul_sum, h.sum_item_value curves hs, fits hp, h.combs b hb, family]
    --> ⊢ … * (… * s.item (receipt_item (n p))) = height r ^ comb_fade (block_comb b) / height r ^ comb_raise (block_comb b) * …
    ring
  --> z : ℕ;  hz : z < comb_zones (block_comb b);  j : ℕ;  hj : j < comb_nodes (block_comb b)
  --> ⊢ 0 ≤ ∑ i ∈ range (comb_nodes (block_comb b)), comb_weight (block_comb b) j i * (comb_denominator (block_comb b) z i * ∑ p ∈ slots, v p.fst.1 * v p.fst.2 * receipt_factor (n p) * item_value (receipt_item (n p)) z (comb_radius (block_comb b) z i))
  · have control := (h.controls j (hj.trans_le (h.combs b hb).2) b hb z hz).resolve_left hj.not_ge
    --> control : psd (block_rows b) (block_control b z j)
    refine (control v).trans_eq ((flat v (item_control · z j)).trans ?_)
    --> ⊢ ∑ p ∈ slots, … * item_control (receipt_item (n p)) z j = ∑ i ∈ range (comb_nodes (block_comb b)), comb_weight (block_comb b) j i * (comb_denominator (block_comb b) z i * ∑ p ∈ slots, v p.fst.1 * v p.fst.2 * receipt_factor (n p) * …)
    simp only [mul_sum, sum_comm (t := slots)]
    --> ⊢ … = ∑ y ∈ slots, ∑ x ∈ range (comb_nodes (block_comb b)), comb_weight (block_comb b) j x * (comb_denominator (block_comb b) z x * (v y.fst.1 * v y.fst.2 * receipt_factor (n y) * item_value (receipt_item (n y)) z (comb_radius (block_comb b) z x)))
    congr! 1 with p hp
    --> p : (_ : ℕ × ℕ) × ℕ;  hp : p ∈ slots
    --> ⊢ … = ∑ x ∈ range (comb_nodes (block_comb b)), comb_weight (block_comb b) j x * (comb_denominator (block_comb b) z x * (v p.fst.1 * v p.fst.2 * receipt_factor (n p) * item_value (receipt_item (n p)) z (comb_radius (block_comb b) z x)))
    simp only [item_control, item_sample, fits hp, hz, hj, true_and, ite_true, mul_sum]
    --> ⊢ ∑ i ∈ range (comb_nodes (block_comb b)), … * (comb_weight (block_comb b) j i * if i < comb_nodes (block_comb b) then comb_denominator (block_comb b) z i * item_value (receipt_item (n p)) z (comb_radius (block_comb b) z i) else 0) = …
    exact sum_congr rfl fun k hk => by rw [ite_eq_left (mem_range.1 hk)]; /-> k : ℕ;  hk : k ∈ range (comb_nodes (block_comb b))  ⊢ … * (comb_weight (block_comb b) j k * (comb_denominator (block_comb b) z k * item_value (receipt_item (n p)) z (comb_radius (block_comb b) z k))) = comb_weight (block_comb b) j k * (comb_denominator (block_comb b) z k * (… * item_value (receipt_item (n p)) z (comb_radius (block_comb b) z k))) -/ ring

/-- The rules of a law add up to its deposits. -/
theorem sum_listed {law : ℕ} (hl : law < law_count) :
    ∑ k ∈ range (law_uses law), use_factor (use_start law + k) • listed (law_rule law k) =
      ∑ j ∈ range (law_deposits law),
        .single (deposit_key (deposit_start law + j)) (deposit_factor (deposit_start law + j)) := by
  ext key
  --> key : ℕ  ⊢ (∑ k ∈ range (law_uses law), …) key = (∑ j ∈ range (law_deposits law), …) key
  simp only [Finsupp.finsetSum_apply, Finsupp.single_apply, Finsupp.smul_apply, listed_apply]
  --> ⊢ ∑ i ∈ range (law_uses law), use_factor (use_start law + i) • listed_coefficient (law_rule law i) key = ∑ x ∈ range (law_deposits law), if deposit_key (deposit_start law + x) = key then deposit_factor (deposit_start law + x) else 0
  refine sub_eq_zero.1 (by_contra fun excess : law_excess law key ≠ 0 => excess ?_)
  --> excess : law_excess law key ≠ 0  ⊢ law_excess law key = 0
  obtain ⟨rules, deposits⟩ := h.balance law hl
  --> rules : ∀ k < law_uses law, ∀ j < listed_count (law_rule law k), law_excess law (listed_key (listed_start (law_rule law k) + j)) = 0
  --> deposits : ∀ j < law_deposits law, law_excess law (deposit_key (deposit_start law + j)) = 0
  refine sub_eq_zero.2 ((sum_eq_zero fun k hk => ?_).trans (sum_eq_zero (by grind)).symm)
  --> k : ℕ;  hk : k ∈ range (law_uses law)
  --> ⊢ use_factor (use_start law + k) * listed_coefficient (law_rule law k) key = 0
  exact mul_eq_zero_of_right _ (ite_eq_left (times_listed_eq_zero.2 (by grind)))

/-- Each deposit has exactly one receipt. -/
theorem sum_deposits (φ : ℕ → ℕ → ℝ) :
    ∑ law ∈ range law_count, ∑ j ∈ range (law_deposits law), φ law j = ∑ b ∈ range block_total,
      ∑ x ∈ range (block_rows b), ∑ y ∈ range (block_rows b), ∑ k ∈ range (receipt_count b x y),
        letI n := receipt_start b x y + k; φ (receipt_law n) (receipt_number n) := by
  have fits {b x y k} (hb hx hy hk) := of_test (h.receipts b hb x hx y hy k hk)
  simp only [sum_sigma']
  --> ⊢ ∑ x ∈ (range law_count).sigma fun a => range (law_deposits a), φ x.fst x.snd = ∑ x ∈ (range block_total).sigma fun a => (range (block_rows a)).sigma fun a_1 => (range (block_rows a)).sigma fun a_2 => range (receipt_count a a_1 a_2), φ (receipt_law (receipt_start x.fst x.snd.fst x.snd.snd.fst + x.snd.snd.snd)) (receipt_number (receipt_start x.fst x.snd.fst x.snd.snd.fst + x.snd.snd.snd))
  set slots := (range block_total).sigma _ with eq
  --> ⊢ … = ∑ x ∈ slots, …
  let n (p : Σ _ _ _ : ℕ, ℕ) := receipt_start p.1 p.2.1 p.2.2.1 + p.2.2.2
  let deposit (p) : Σ _ : ℕ, ℕ := ⟨receipt_law (n p), receipt_number (n p)⟩
  have each (p) (hp : p ∈ slots) : deposit p ∈ (range law_count).sigma (range <| law_deposits ·) ∧
      letI place := (deposit_place · (deposit_start (deposit p).1 + (deposit p).2))
      p = ⟨place 0, place 1, place 2, place 3⟩ := by
    simp only [eq, mem_sigma, mem_range] at hp ⊢
    --> hp : p.fst < block_total ∧ p.snd.fst < block_rows p.fst ∧ p.snd.snd.fst < block_rows p.fst ∧ p.snd.snd.snd < receipt_count p.fst p.snd.fst p.snd.snd.fst
    --> ⊢ ((deposit p).fst < law_count ∧ (deposit p).snd < law_deposits (deposit p).fst) ∧ p = ⟨deposit_place 0 …, ⟨deposit_place 1 …, ⟨deposit_place 2 …, deposit_place 3 …⟩⟩⟩
    obtain ⟨inside, place, -⟩ := fits hp.1 hp.2.1 hp.2.2.1 hp.2.2.2
    --> inside : receipt_law (receipt_start p.fst p.snd.fst p.snd.snd.fst + p.snd.snd.snd) < law_count ∧ receipt_number (receipt_start p.fst p.snd.fst p.snd.snd.fst + p.snd.snd.snd) < law_deposits (receipt_law (receipt_start p.fst p.snd.fst p.snd.snd.fst + p.snd.snd.snd))
    exact ⟨inside, by simp only [receipt_deposit] at place; /-> ⊢ p = ⟨deposit_place 0 (deposit_start (deposit p).fst + (deposit p).snd), ⟨deposit_place 1 (deposit_start (deposit p).fst + (deposit p).snd), ⟨deposit_place 2 (deposit_start (deposit p).fst + (deposit p).snd), deposit_place 3 (deposit_start (deposit p).fst + (deposit p).snd)⟩⟩⟩ -/ simp only [deposit, n, place]⟩
  -- A deposit knows the place of its receipt, and there are equally many of both.
  have injective : Set.InjOn deposit slots := fun p hp q hq same => by
    --> p : (_ : ℕ) × (_ : ℕ) × (_ : ℕ) × ℕ;  hp : p ∈ ↑slots;  q : (_ : ℕ) × (_ : ℕ) × (_ : ℕ) × ℕ
    --> hq : q ∈ ↑slots;  same : deposit p = deposit q  ⊢ p = q
    rw [(each p hp).2, same, ← (each q hq).2]
  have maps (p hp) := (each p hp).1
  --> maps : ∀ p ∈ slots, deposit p ∈ (range law_count).sigma fun x => range (law_deposits x)
  exact .symm <| sum_nbij deposit maps injective
    (surjOn_of_injOn_of_card_le _ maps injective (by simp [eq, h.total])) fun _ _ => rfl

include curves in
/-- **In each of those scenes, the certificate is nonnegative.** -/
theorem sum_eval_nonneg (hs : s.IsAt r) : 0 ≤ ∑ law ∈ range law_count, law_scale law *
    ∑ k ∈ range (law_uses law),
      use_factor (use_start law + k) * s.eval (law_kernel law) (listed (law_rule law k)) := by
  simp only [← smul_eq_mul (use_factor _), ← map_smul, ← map_sum]
  --> ⊢ 0 ≤ ∑ x ∈ range law_count, law_scale x * (Scene.eval (law_kernel x) s) (∑ x_1 ∈ range (law_uses x), use_factor (use_start x + x_1) • listed (law_rule x x_1))
  rw [sum_congr rfl fun law hl => by rw [h.sum_listed (mem_range.1 hl), map_sum, mul_sum],
    h.sum_deposits]
  refine sum_nonneg fun b hb => (dite_nonneg (fun family => hs.squares (monomialOf <| row_code b ·)
    (h.psd_entryOf curves hs (mem_range.1 hb) family)) fun _ => le_rfl).trans_eq ?_
  --> b : ℕ;  hb : b ∈ range block_total  ⊢ (long)
  simp only [dite_eq_ite, entryOf, sum_mul, ite_sum_zero]
  congr! 3 with x hx y hy k hk
  --> x : ℕ;  hx : x ∈ range (block_rows b);  y : ℕ;  hy : y ∈ range (block_rows b);  k : ℕ
  --> hk : k ∈ range (receipt_count b x y)  ⊢ (long)
  rw [mem_range] at hb hx hy hk
  --> hb : b < block_total;  hx : x < block_rows b;  hy : y < block_rows b;  hk : k < receipt_count b x y
  --> ⊢ (long)
  obtain ⟨-, place, found, -, same, -, kernel⟩ :=
    of_test (h.receipts b hb x hx y hy k hk)
  --> place : deposit_place 0 (receipt_deposit (receipt_start b x y + k)) = b ∧ deposit_place 1 (receipt_deposit (receipt_start b x y + k)) = x ∧ deposit_place 2 (receipt_deposit (receipt_start b x y + k)) = y ∧ deposit_place 3 (receipt_deposit (receipt_start b x y + k)) = k
  --> found : deposit_key (receipt_deposit (receipt_start b x y + k)) ≠ 0
  --> same : item_family (receipt_item (receipt_start b x y + k)) = block_family b
  --> kernel : item_kernel (receipt_item (receipt_start b x y + k)) = law_kernel (receipt_law (receipt_start b x y + k))
  --> ⊢ (long)
  obtain ⟨⟨radial, left, -⟩, fields⟩ := quadruple_eq found
  --> radial : item_code (deposit_item (receipt_deposit (receipt_start b x y + k))) ≠ 0  ⊢ (long)
  rw [← receipt_deposit]
  simp only [Scene.eval, Finsupp.linearCombination_single, deposit_key, fields]
  rw [Scene.weight, item_code, decode_prod _ radial fun _ _ h => (decode_prime_for _ h).1]
  simp only [← receipt_item.eq_1, place, same, ← kernel] at left ⊢
  --> left : (if block_family b < 4 then row_code b x * row_code b y else row_code b x) ≠ 0  ⊢ (long)
  split_ifs at left ⊢ with family merged
  --> family : block_family b = s.family;  merged : block_family b < 4
  --> left : row_code b x * row_code b y ≠ 0  ⊢ (long)
  on_goal 1 => rw [← hs.merge _ _ (family ▸ merged), monomialOf, ← decode_mul _ left]
  all_goals simp [monomialOf, Multiset.prod_sum, Scene.item, item_curve, receipt_factor, mul_assoc]

end BlockFacts

end

end Jellium.Pairs

end Pairs.BlockFacts

section Pairs.Scenes

/-! # Each family of the certificate has a nonnegative sum

The variables get their values from a few particles, from a wave, or from a positive form. -/

open Finset Numerics Real
open scoped RealInnerProductSpace

namespace Jellium.Pairs

open Ground

noncomputable section

variable {V : Obs (Point dims) ℝ} (S : Fluid V) {w r t u : ℕ} (x : Config dims S.N) (e : Frame dims)

theorem contract_termOf (e : Fin dims → Point dims) (φ : Arms (Point dims) → ℝ) :
    contract e (termOf w r t u).edges φ =
      ∑ σ ∈ range (dims ^ term_edges r t), φ fun f => (armsOf r t u σ f).map (Prod.map id e) := by
  simp only [← arms_termOf (w := w), ← arms_eq_map]
  --> ⊢ contract e (termOf w r t u).edges φ = ∑ x ∈ range (dims ^ term_edges r t), φ fun f => arms e (termOf w r t u).edges x f
  simp [contract, termOf]

theorem IsTidy.isClosed (h : IsTidy r t u) : (termOf w r t u).IsClosed := by
  simpa [Diagram.IsClosed, termOf, ends, List.forall_mem_flatMap, relabel, edgeOf, end_factor,
    Nat.le_one_iff_eq_zero_or_eq_one, -Prod.forall, -List.mem_flatMap] using h.1

@[to_additive]
theorem prod_map_featureOf {A : Type*} [CommMonoid A] (g : Variable → A) (σ role : ℕ) :
    ((featureOf w r t u σ role).map g).prod =
      ∏ f ∈ withRole r t u role, g (factorOf w (term_kind r t f), armsOf r t u σ f) := by
  simp only [featureOf, ← Multiset.coe_mapAddMonoidHom, map_sum, Multiset.prod_sum]
  --> ⊢ ∏ x ∈ withRole r t u role, ((Multiset.mapAddMonoidHom g) {(factorOf w (term_kind r t x), armsOf r t u σ x)}).prod = …
  simp

/-- The value of a monomial on the particles `ℓ`, in the frame `e`. -/
def valueOn (ℓ : List (Fin S.N)) (P : Multiset Variable) : ℝ :=
  (P.map fun v => S.jet ℓ v.1 (v.2.map (Prod.map id e)) x).prod

/-! ## Distinct particles -/

/-- The particles `ℓ`. -/
@[simps] def Scene.ofList (ℓ : List (Fin S.N)) : Scene where
  family := ℓ.length
  radial f n m := (curve f).profile n m ‖gap ℓ x‖
  form P Q := valueOn S x e ℓ P * valueOn S x e ℓ Q

theorem Scene.isAt_ofList {ℓ : List (Fin S.N)} (few : ℓ.length < 4) :
    (ofList S x e ℓ).IsAt ‖gap ℓ x‖ where
  nonneg := norm_nonneg _
  radial f n m := by
    --> ⊢ (ofList S x e ℓ).radial f n m = if (ofList S x e ℓ).family = 4 then symbol_at f (wave_scale * ‖(gap ℓ) x‖) * (wave_scale * ‖(gap ℓ) x‖) ^ n else (curve f).profile n m (if (ofList S x e ℓ).family < 2 then 0 else ‖(gap ℓ) x‖)
    rw [ofList_family, ite_eq_right few.ne]
    --> ⊢ (ofList S x e ℓ).radial f n m = (curve f).profile n m (if ℓ.length < 2 then 0 else ‖(gap ℓ) x‖)
    rcases ℓ with _ | ⟨_, _ | _⟩ <;> simp [gap]
  merge P Q _ := by simp [valueOn]
  squares P h := by simpa [mul_assoc, mul_left_comm] using h (valueOn S x e ℓ <| P ·)

/-- In this scene, a component is the product of its jets on those particles. -/
theorem Scene.component_ofList {ℓ : List (Fin S.N)} (few : ℓ.length < 4) (distinct : ℓ.Nodup)
    (axis : gap ℓ x = ‖gap ℓ x‖ • e 0) (family : term_line r t 0 = ℓ.length) (σ : ℕ) :
    (ofList S x e ℓ).component w r t u σ = ∏ f ∈ range (term_size r t),
      S.jet ℓ (factorOf w (term_kind r t f)) ((armsOf r t u σ f).map (Prod.map id e)) x := by
  have has {f label} (h : label_count r t u f label ≠ 0) :
      ∃ y, (label, y) ∈ (armsOf r t u σ f).map (Prod.map id e) := by
    have : ((armsOf r t u σ f).map (·.1)).count label ≠ 0 := by
      rwa [count_map_armsOf, sum_map_armsOf]
    obtain ⟨p, hp, rfl⟩ := Multiset.mem_map.1 (Multiset.count_ne_zero.1 this)
    --> p : ℕ × Fin dims;  hp : p ∈ armsOf r t u σ f;  h : label_count r t u f p.1 ≠ 0
    --> this : Multiset.count p.1 (Multiset.map (fun x => x.1) (armsOf r t u σ f)) ≠ 0
    --> ⊢ ∃ y, (p.1, y) ∈ Multiset.map (Prod.map id ⇑e) (armsOf r t u σ f)
    exact ⟨_, Multiset.mem_map_of_mem _ hp⟩
  simp only [component, ofList_family, ofList_radial, ofList_form, few.ne, ite_false, one_mul,
    mul_one, valueOn, prod_map_featureOf, ← S.jet_axis axis, withRole, prod_filter,
    ← prod_mul_distrib]
  congr! 1 with f
  --> f : ℕ;  a✝ : f ∈ range (term_size r t)  ⊢ (long)
  rw [factor_role, family, ite_eq_right few.not_ge]
  split
  case isFalse => simp
  --> h✝ : term_kind r t f % 2 = 1 ∨ 2 ≤ term_kind r t f ∧ 2 ≤ ℓ.length ∧ is_bounded (term_kind r t f / 2 - 1) = 1 ∧ label_count r t u f 0 ≠ 0 ∧ label_count r t u f 1 ≠ 0
  --> ⊢ (long)
  rename_i radial
  --> radial : term_kind r t f % 2 = 1 ∨ 2 ≤ term_kind r t f ∧ 2 ≤ ℓ.length ∧ is_bounded (term_kind r t f / 2 - 1) = 1 ∧ label_count r t u f 0 ≠ 0 ∧ label_count r t u f 1 ≠ 0
  --> ⊢ (long)
  simp only [↓reduceIte, zero_ne_one, OfNat.zero_ne_ofNat, mul_one]
  --> ⊢ (S.jet ℓ (Factor.radial (curve (kind_curve w (term_kind r t f / 2)))) …) x = (S.jet ℓ (factorOf w (term_kind r t f)) (Multiset.map (Prod.map id ⇑e) (armsOf r t u σ f))) x
  by_cases odd : term_kind r t f % 2 = 1
  --> odd : term_kind r t f % 2 = 1
  · simp [factorOf, odd]
  --> odd : ¬term_kind r t f % 2 = 1
  obtain ⟨kind, two, bounded, first, second⟩ := radial.resolve_left odd
  --> kind : 2 ≤ term_kind r t f;  two : 2 ≤ ℓ.length;  bounded : is_bounded (term_kind r t f / 2 - 1) = 1
  --> first : label_count r t u f 0 ≠ 0;  second : label_count r t u f 1 ≠ 0
  have := S.jet_mixed distinct two (isBounded_of bounded) (has first).choose_spec
    (has second).choose_spec
  --> this : S.jet ℓ (Factor.potential (curve (term_kind r t f / 2 - 1))) (Multiset.map (Prod.map id ⇑e) (armsOf r t u σ f)) = S.jet ℓ (Factor.radial (curve (term_kind r t f / 2 - 1))) (Multiset.map (Prod.map id ⇑e) (armsOf r t u σ f))
  simp [factorOf, kind_curve, Nat.mod_two_ne_one.1 odd, kind.not_gt, this]

/-! ## Two features -/

theorem withRole_eq (family : 4 ≤ term_line r t 0) (split : diagram_split r ≤ diagram_size r) :
    withRole r t u 0 = Ico (diagram_size r) (term_size r t) ∧
      withRole r t u 1 = range (diagram_split r) ∧
        withRole r t u 2 = Ico (diagram_split r) (diagram_size r) := by
  simp only [withRole, factor_role, family, ite_true, term_size]
  grind

/-- A bilinear form of features. -/
@[simps] def Scene.ofForm (family : ℕ) (B : S.Feature → S.Feature → ℝ) : Scene where
  family
  radial f n m := (curve f).profile n m 0
  form := Function.onFun B fun P => (P.map fun v => S.feature v.1 (v.2.map (Prod.map id unit))).prod

theorem IsTidy.paired_eq (h : IsTidy r t u) (family : 4 < term_line r t 0)
    (split : diagram_split r ≤ diagram_size r) (B : S.Feature → S.Feature → ℝ) :
    S.paired B (diagram_split r) (termOf w r t u) = ∑ σ ∈ range (dims ^ term_edges r t),
      (Scene.ofForm S (term_line r t 0) B).component w r t u σ := by
  rw [Fluid.paired, contract_termOf]
  --> ⊢ ∑ σ ∈ range (dims ^ term_edges r t), B (∏ f ∈ range (diagram_split r), S.feature ((termOf w r t u).kind f) ((fun f => Multiset.map (Prod.map id unit) (armsOf r t u σ f)) f)) (∏ f ∈ Ico (diagram_split r) (termOf w r t u).size, S.feature ((termOf w r t u).kind f) ((fun f => Multiset.map (Prod.map id unit) (armsOf r t u σ f)) f)) = …
  simp [Scene.component, Function.onFun, prod_map_featureOf, withRole_eq family.le split,
    family.ne', termOf, term_size, h.2.2.2.resolve_left family.not_ge]

/-- A quarter turn for each derivative. -/
def phase (P : Multiset Variable) : ℝ := (P.map (·.2.card)).sum * (π / 2)

/-- The wave vector `k • e 0`. -/
@[simps] def Scene.ofWave (k : ℝ) : Scene where
  family := 4
  radial f n _ := symbol_at f k * k ^ n
  form P Q := ∑ i, ∑ j, valueOn S x e [i] P * valueOn S x e [j] Q *
    cos (⟪k • e 0, x i⟫ + phase P - (⟪k • e 0, x j⟫ + phase Q))

theorem Scene.isAt_ofWave {k : ℝ} (scale : 0 < wave_scale) (hk : 0 ≤ k) :
    (ofWave S x e k).IsAt (k / wave_scale) where
  nonneg := by positivity
  radial := by simp [mul_div_cancel₀ _ scale.ne']
  merge := by simp
  squares P h := by simp only [ofWave_form, sum_cos_nonneg h]

/-- Each edge has two ends. -/
theorem IsTidy.sum_card (h : IsTidy r t u) (σ : ℕ) :
    ∑ f ∈ range (term_size r t), (armsOf r t u σ f).card = term_edges r t * 2 := by
  simp only [armsOf, Multiset.card_sum, apply_ite Multiset.card, Multiset.card_zero,
    sum_comm (s := range (term_size r t))]
  --> ⊢ (∑ x ∈ range (term_edges r t), ∑ y ∈ range 2, ∑ x_1 ∈ range (term_size r t), if end_factor r t u x y = x_1 then {(end_label r t u x y, Fin.ofNat dims (σ / dims ^ x))}.card else 0) = term_edges r t * 2
  rw [sum_congr rfl fun i hi => sum_congr rfl fun e he => sum_ite_eq_of_mem _ _ _ <|
    mem_range.2 (h.1 i (mem_range.1 hi) e (mem_range.1 he))]
  --> ⊢ ∑ i ∈ range (term_edges r t), ∑ e ∈ range 2, {(end_label r t u i e, Fin.ofNat dims (σ / dims ^ i))}.card = term_edges r t * 2
  simp

/-- In this scene, a component is its sum over all pairs, with the wave as their kernel. -/
theorem IsTidy.component_ofWave (h : IsTidy r t u) (family : term_line r t 0 = 4)
    (split : diagram_split r ≤ diagram_size r) (k : ℝ) (σ : ℕ) :
    (Scene.ofWave S x e k).component w r t u σ = ∑ i, ∑ j, ∏ f ∈ range (diagram_size r + 1),
      S.echo x (k • e 0) (symbol_at w k) (diagram_split r) (diagramOf w r 1) i j f
        ((armsOf r t u σ f).map (Prod.map id e)) := by
  obtain ⟨one, kernel⟩ := h.2.2.1.neg_resolve_left family
  --> one : term_line r t 2 = 1;  kernel : term_line r t 3 = 1
  have ends := h.sum_card σ
  --> ends : ∑ f ∈ range (term_size r t), (armsOf r t u σ f).card = term_edges r t * 2
  rw [term_size, one, sum_range_succ, ← sum_range_add_sum_Ico _ split] at ends
  -- The number of ends is even, so the kernel's quarter turns can move to the features, up to a
  -- sign.
  --> ends : ∑ k ∈ range (diagram_split r), (armsOf r t u σ k).card + ∑ k ∈ Ico (diagram_split r) (diagram_size r), (armsOf r t u σ k).card + (armsOf r t u σ (diagram_size r)).card = term_edges r t * 2
  have turn {a b n m : ℕ} (h : a + b + n = m * 2) (α β : ℝ) : cos (α - β + n * (π / 2)) =
      (-1) ^ (m + a) * cos (α + a * (π / 2) - (β + b * (π / 2))) := by
    rw [← cos_add_nat_mul_pi, ← cos_add_nat_mul_two_pi _ a]
    --> ⊢ cos (α - β + ↑n * (π / 2) + ↑a * (2 * π)) = cos (α + ↑a * (π / 2) - (β + ↑b * (π / 2)) + ↑(m + a) * π)
    rify at h ⊢
    --> h : ↑a + ↑b + ↑n = ↑m * 2
    --> ⊢ cos (α - β + ↑n * (π / 2) + ↑a * (2 * π)) = cos (α + ↑a * (π / 2) - (β + ↑b * (π / 2)) + (↑m + ↑a) * π)
    exact congrArg cos (by linear_combination π / 2 * h)
  have inner {s : Finset ℕ} {M : Arms (Point dims)} (i j o)
      (h : ∀ f ∈ s, f < diagram_size r ∧ o = if f < diagram_split r then i else j) :
      ∏ f ∈ s, S.echo x (k • e 0) (symbol_at w k) (diagram_split r) (diagramOf w r 1) i j f (M f) =
        ∏ f ∈ s, S.jet [o] (factorOf w (term_kind r t f)) (M f) x :=
    prod_congr rfl fun f hf => by simp [Fluid.echo, diagramOf, term_kind, h f hf]
  simp only [Scene.component, Scene.ofWave_form, mul_sum]
  congr! 2 with i _ j
  --> i : Fin S.N;  a✝¹ : i ∈ univ;  j : Fin S.N;  a✝ : j ∈ univ  ⊢ (long)
  rw [prod_range_succ, ← prod_range_mul_prod_Ico _ split, inner i j i (by grind),
    inner i j j (by grind)]
  simp [Fluid.echo, waveJet_axis, inner_sub_right, turn ends, valueOn, phase, prod_map_featureOf,
    sum_map_featureOf, withRole_eq family.ge split, term_size, one, term_kind, kernel, kind_curve]
  ring

/-! ## All the terms -/

/-- A law, the number of one of its rules, a line and a copy. -/
abbrev Term := Σ _ _ _ : ℕ, ℕ

namespace Term

variable (p : Term)

/-- The number of its rule. -/
abbrev rule : ℕ := law_rule p.1 p.2.1

/-- How it is summed. -/
abbrev family : ℕ := term_line p.rule p.2.2.1 0

/-- Its multiple in the certificate. -/
def factor : ℝ := law_scale p.1 * use_factor (use_start p.1 + p.2.1) * term_factor p.rule p.2.2.1

/-- Its diagram. -/
abbrev diagram : Diagram := termOf (law_kernel p.1) p.rule p.2.2.1 p.2.2.2

/-- Its value in a scene. -/
def value (s : Scene) : ℝ := ∑ σ ∈ range (dims ^ term_edges p.rule p.2.2.1),
  s.component (law_kernel p.1) p.rule p.2.2.1 p.2.2.2 σ

end Term

/-- The certificate's terms in the family `n`. -/
def terms (n : ℕ) : Finset Term := filter (·.family = n) <|
  (range law_count).sigma fun law => (range (law_uses law)).sigma fun k =>
    (range (term_lines (law_rule law k))).sigma fun t => range (term_line (law_rule law k) t 1)

/-- The assertions that make the certificate a sum of squares. -/
structure SquareFacts : Prop where
  curves : CurveFacts
  codes : CodeFacts
  blocks : BlockFacts
  uses : ∀ law < law_count, ∀ k < law_uses law, letI r := law_rule law k
    r < diagram_count ∧ rule_applies (law_kernel law) r = 1 ∧
      ∀ t < term_lines r, term_line r t 0 ≠ 4 ∨ has_symbol (law_kernel law) = 1

namespace SquareFacts

variable (h : SquareFacts) {n : ℕ} {p : Term}
include h

theorem of_mem (hp : p ∈ terms n) : p.family = n ∧ IsTidy p.rule p.2.2.1 p.2.2.2 ∧
    diagram_split p.rule ≤ diagram_size p.rule ∧ (n = 4 → has_symbol (law_kernel p.1) = 1) := by
  simp only [terms, mem_filter, mem_sigma, mem_range] at hp
  --> hp : (p.fst < law_count ∧ p.snd.fst < law_uses p.fst ∧ p.snd.snd.fst < term_lines (law_rule p.fst p.snd.fst) ∧ p.snd.snd.snd < term_line (law_rule p.fst p.snd.fst) p.snd.snd.fst 1) ∧ p.family = n
  obtain ⟨⟨hl, hk, ht, hu⟩, rfl⟩ := hp
  --> hl : p.fst < law_count;  hk : p.snd.fst < law_uses p.fst
  --> ht : p.snd.snd.fst < term_lines (law_rule p.fst p.snd.fst)
  --> hu : p.snd.snd.snd < term_line (law_rule p.fst p.snd.fst) p.snd.snd.fst 1
  --> ⊢ p.family = p.family ∧ … ∧ … ∧ (p.family = 4 → has_symbol (law_kernel p.fst) = 1)
  obtain ⟨hr, applies, symbol⟩ := h.uses _ hl _ hk
  --> hr : law_rule p.fst p.snd.fst < diagram_count
  --> applies : rule_applies (law_kernel p.fst) (law_rule p.fst p.snd.fst) = 1
  --> symbol : ∀ t < term_lines (law_rule p.fst p.snd.fst), term_line (law_rule p.fst p.snd.fst) t 0 ≠ 4 ∨ has_symbol (law_kernel p.fst) = 1
  exact ⟨rfl, h.codes.tidy _ hr _ ht _ hu, (of_test applies).2.2.2.1,
    (symbol _ ht).neg_resolve_left⟩

/-- In each scene that the numerics test, the terms of its family have a nonnegative sum. -/
theorem nonneg {s : Scene} {r : ℝ} (hs : s.IsAt r) {g : Term → ℝ}
    (eq : ∀ p ∈ terms s.family, p.value s = g p) : 0 ≤ ∑ p ∈ terms s.family, p.factor * g p := by
  rw [← sum_congr rfl fun p hp => congrArg _ (eq p hp)]
  --> ⊢ 0 ≤ ∑ p ∈ terms s.family, p.factor * p.value s
  refine (h.blocks.sum_eval_nonneg h.curves hs).trans_eq ?_
  --> ⊢ ∑ law ∈ range law_count, law_scale law * ∑ k ∈ range (law_uses law), use_factor (use_start law + k) * (Scene.eval (law_kernel law) s) (listed (law_rule law k)) = …
  simp only [sum_filter, terms, sum_sigma, mul_sum]
  congr! 2 with law hl k hk
  --> law : ℕ;  hl : law ∈ range law_count;  k : ℕ;  hk : k ∈ range (law_uses law)
  --> ⊢ law_scale law * (use_factor (use_start law + k) * …) = ∑ a ∈ range (term_lines (law_rule law k)), ∑ s_1 ∈ range (term_line (law_rule law k) a 1), if Term.family ⟨law, ⟨k, ⟨a, s_1⟩⟩⟩ = s.family then Term.factor ⟨law, ⟨k, ⟨a, s_1⟩⟩⟩ * Term.value ⟨law, ⟨k, ⟨a, s_1⟩⟩⟩ s else 0
  simp only [h.codes.eval_listed (h.uses _ (mem_range.1 hl) _ (mem_range.1 hk)).1, mul_sum,
    mul_ite, mul_zero, Term.factor, Term.value, mul_assoc]

/-- The families of at most three distinct particles. -/
theorem sum_total_nonneg (few : n < 4) : 0 ≤ ∑ p ∈ terms n, p.factor * S.total n p.diagram := by
  refine S.sum_total_nonneg (fun p hp => (h.of_mem hp).2.1.isClosed) fun ℓ hℓ x e axis => ?_
  --> ℓ : List (Fin S.N);  hℓ : ℓ ∈ tuples S.N n;  x : Config dims S.N;  e : Frame dims
  --> axis : (gap ℓ) x = ‖(gap ℓ) x‖ • e 0
  --> ⊢ 0 ≤ ∑ t ∈ terms n, t.factor * contract (⇑e) t.diagram.edges fun M => ∏ f ∈ range t.diagram.size, (S.jet ℓ (t.diagram.kind f) (M f)) x
  obtain ⟨rfl, distinct⟩ := mem_tuples.1 hℓ
  --> distinct : ℓ.Nodup;  few : ℓ.length < 4;  hℓ : ℓ ∈ tuples S.N ℓ.length  ⊢ 0 ≤ ∑ t ∈ terms ℓ.length, …
  refine h.nonneg (Scene.isAt_ofList S x e few) fun p hp => ?_
  --> p : Term;  hp : p ∈ terms (Scene.ofList S x e ℓ).family
  --> ⊢ p.value (Scene.ofList S x e ℓ) = contract (⇑e) p.diagram.edges fun M => ∏ f ∈ range p.diagram.size, (S.jet ℓ (p.diagram.kind f) (M f)) x
  rw [contract_termOf]
  --> ⊢ p.value (Scene.ofList S x e ℓ) = ∑ σ ∈ range (dims ^ term_edges p.rule p.snd.snd.fst), ∏ f ∈ range p.diagram.size, (S.jet ℓ (p.diagram.kind f) ((fun f => Multiset.map (Prod.map id ⇑e) (armsOf p.rule p.snd.snd.fst p.snd.snd.snd σ f)) f)) x
  exact sum_congr rfl fun σ _ => Scene.component_ofList S x e few distinct axis (h.of_mem hp).1 σ

/-- The family of the waves. -/
theorem sum_spread_nonneg (Ω : ℝ) :
    0 ≤ ∑ p ∈ terms 4, p.factor * amount S Ω (law_kernel p.1) p.rule 4 p.diagram := by
  refine S.sum_spread_nonneg (fun p hp => hasSymbol_curve ((h.of_mem hp).2.2.2 rfl))
    (fun p hp => (h.of_mem hp).2.2.1) (fun p hp q hq => ?_) fun x e k hk =>
      h.nonneg (Scene.isAt_ofWave S x e h.curves.scale hk) fun p hp => ?_
  --> p : Term;  hp : p ∈ terms 4;  q : ℕ × ℕ
  --> hq : q ∈ ends (have __src := diagramOf (law_kernel p.fst) p.rule 1; { size := __src.size, kind := __src.kind, edges := p.diagram.edges }).edges
  --> ⊢ q.1 < (have __src := diagramOf (law_kernel p.fst) p.rule 1; { size := __src.size, kind := __src.kind, edges := p.diagram.edges }).size + 1
  all_goals obtain ⟨four, tidy, split, -⟩ := h.of_mem hp
  --> four : p.family = 4;  tidy : IsTidy p.rule p.snd.snd.fst p.snd.snd.snd
  --> split : diagram_split p.rule ≤ diagram_size p.rule
  · exact (tidy.isClosed (w := 0) q hq).trans_eq (congrArg _ (tidy.2.2.1.neg_resolve_left four).1)
  --> x : Config dims S.N;  e : Frame dims;  k : ℝ;  hk : k ≥ 0
  --> hp : p ∈ terms (Scene.ofWave S x e k).family;  four : p.family = (Scene.ofWave S x e k).family
  --> tidy : IsTidy p.rule p.snd.snd.fst p.snd.snd.snd;  split : diagram_split p.rule ≤ diagram_size p.rule
  --> ⊢ (long)
  simp only [Term.value, tidy.component_ofWave S x e four split, contract_termOf,
    sum_comm (s := range (dims ^ _))]
  rfl

/-- The families of the pressure and of crowding. -/
theorem sum_paired_nonneg {B : S.Feature → S.Feature → ℝ} (hB : IsPositiveForm B) (hn : 4 < n) :
    0 ≤ ∑ p ∈ terms n, p.factor * S.paired B (diagram_split p.rule) p.diagram := by
  refine h.nonneg (s := .ofForm S n B)
    ⟨le_rfl, by simp [hn.ne'], by simp [hn.not_gt], fun _ h => hB.sum_nonneg h _⟩ fun p hp => ?_
  --> p : Term;  hp : p ∈ terms (Scene.ofForm S n B).family
  --> ⊢ p.value (Scene.ofForm S n B) = S.paired B (diagram_split p.rule) p.diagram
  obtain ⟨rfl, tidy, split, -⟩ := h.of_mem (n := n) hp
  --> hn : 4 < p.family;  hp : p ∈ terms (Scene.ofForm S p.family B).family
  --> tidy : IsTidy p.rule p.snd.snd.fst p.snd.snd.snd;  split : diagram_split p.rule ≤ diagram_size p.rule
  --> ⊢ p.value (Scene.ofForm S p.family B) = S.paired B (diagram_split p.rule) p.diagram
  exact (tidy.paired_eq S hn split B).symm

/-- **The sum of all the rules in the certificate is nonnegative.** -/
theorem sum_ruleSum_nonneg {Ω : ℝ}
    (forms : ∀ n ∈ Ico 5 (6 + jump_count), IsPositiveForm (formOf S Ω n)) :
    0 ≤ ∑ law ∈ range law_count, ∑ k ∈ range (law_uses law), law_scale law *
      use_factor (use_start law + k) * ruleSum S Ω (law_kernel law) (law_rule law k) := by
  simp only [ruleSum, mul_sum, ← mul_assoc, sum_sigma']
  rw [← sum_fiberwise_of_maps_to fun _ => mem_image_of_mem Term.family]
  refine sum_nonneg fun n hn => ?_
  --> n : ℕ
  --> hn : n ∈ image Term.family ((range law_count).sigma fun a => (range (law_uses a)).sigma fun a_1 => (range (term_lines (law_rule a a_1))).sigma fun a_2 => range (term_line (law_rule a a_1) a_2 1))
  --> ⊢ (long)
  suffices 0 ≤ ∑ p ∈ terms n, p.factor * amount S Ω (law_kernel p.1) p.rule n p.diagram from
    this.trans_eq (sum_congr rfl fun p hp => (h.of_mem hp).1 ▸ rfl)
  obtain few | rfl | form := lt_trichotomy n 4
  --> few : n < 4
  · simpa only [amount, few, ite_true] using h.sum_total_nonneg S few
  --> hn : 4 ∈ image Term.family ((range law_count).sigma fun a => (range (law_uses a)).sigma fun a_1 => (range (term_lines (law_rule a a_1))).sigma fun a_2 => range (term_line (law_rule a a_1) a_2 1))
  --> ⊢ 0 ≤ ∑ p ∈ terms 4, p.factor * amount S Ω (law_kernel p.fst) p.rule 4 p.diagram
  · exact h.sum_spread_nonneg S Ω
  --> form : 4 < n
  obtain ⟨p, hp, rfl⟩ := mem_image.1 hn
  --> p : Term
  --> hp : p ∈ (range law_count).sigma fun a => (range (law_uses a)).sigma fun a_1 => (range (term_lines (law_rule a a_1))).sigma fun a_2 => range (term_line (law_rule a a_1) a_2 1)
  --> hn : p.family ∈ …;  form : 4 < p.family
  --> ⊢ 0 ≤ ∑ p_1 ∈ terms p.family, p_1.factor * amount S Ω (law_kernel p_1.fst) p_1.rule p.family p_1.diagram
  have known := ((h.of_mem (mem_filter.2 ⟨hp, rfl⟩)).2.1.2.2.2.resolve_left form.not_ge).2
  --> known : term_line p.rule p.snd.snd.fst 0 < 6 + jump_count
  simpa only [amount, form, form.not_gt, ite_true, ite_false] using
    h.sum_paired_nonneg S (forms _ (mem_Ico.2 ⟨form, known⟩)) form

end SquareFacts

end

end Jellium.Pairs

end Pairs.Scenes

section Pairs.MarginFacts

/-! # The inequalities between the curves

The interaction lies below the screened one, each jump gains what it claims, and the majorants for
Schwarz's inequality are large enough. -/

open Finset MeasureTheory Numerics Real

namespace Jellium.Pairs

open Ground

variable {f j n : ℕ} {r : ℝ}

theorem hemisphere_eq (d : ℕ) : hemisphere d = poissonMass d := by
  induction d using Nat.twoStepInduction with rw [hemisphere]
  --> ⊢ (if 0 = 0 then 1 else if 0 = 1 then π else 2 * π / ↑(0 - 1) * hemisphere (0 - 2)) = poissonMass 0
  | zero => simp [poissonMass, Gamma_one_half_eq, -one_div, (sqrt_pos.2 pi_pos).ne']
  --> ⊢ (if 1 = 0 then 1 else if 1 = 1 then π else 2 * π / ↑(1 - 1) * hemisphere (1 - 2)) = poissonMass 1
  | one => simp [poissonMass, pi_pos.le]
  | more d ih =>
    --> ih : hemisphere d = poissonMass d;  a✝ : hemisphere (d + 1) = poissonMass (d + 1)
    --> ⊢ (if d + 2 = 0 then 1 else if d + 2 = 1 then π else 2 * π / ↑(d + 2 - 1) * hemisphere (d + 2 - 2)) = poissonMass (d + 2)
    have step : (d + 2 + 1 : ℝ) / 2 = (d + 1) / 2 + 1 := by ring
    simp [ih, poissonMass, step, Gamma_add_one (s := (d + 1) / 2) (by positivity), pow_add,
      pi_pos.le]
    --> ⊢ 2 * π / (↑d + 1) * (√π ^ d * √π / Gamma ((↑d + 1) / 2)) = √π ^ d * π * √π / ((↑d + 1) / 2 * Gamma ((↑d + 1) / 2))
    field

theorem integral_curve (hf : has_symbol f = 1) :
    ∫ x : Point dims, (curve f).obs x = curve_mass f := by
  rw [(hasSymbol_curve hf).eq, integral_ofSymbol, curve_mass, hemisphere_eq]

theorem height_norm (x : Point dims) : height ‖x‖ = height x := by simp [height_apply]

theorem profile_curve (hf : has_symbol f = 1) :
    (curve f).profile n 0 r = height r ^ (dims + 1) * raised_jet f n r := by
  rw [raised_jet, cosine_at_eq, curve_jet_eq (has_symbol_iff.1 hf).1,
    mul_div_cancel₀ _ (pow_pos (height_pos r) _).ne']

theorem obs_curve (hf : has_symbol f = 1) (x : Point dims) :
    (curve f).obs x = height ‖x‖ ^ (dims + 1) * raised_jet f 0 ‖x‖ := by
  simp [← profile_curve hf, Radial.axial, ← height_norm]

/-- The interaction after a jump. -/
theorem integral_curve_mul (hp : has_symbol (jump_density j) = 1)
    (hV : has_symbol potential_curve = 1)
    (short : curve_degree (jump_density j) + curve_degree potential_curve < n) (x : Point dims) :
    ∫ y, (curve (jump_density j)).obs y * (curve potential_curve).obs (x + y) =
      ∑ k ∈ range n, smear_coefficient j k * height ((2⁻¹ : ℝ) • x) ^ (dims + 1 + 2 * k) := by
  rw [(hasSymbol_curve hp).eq, (hasSymbol_curve hV).eq, integral_ofSymbol_mul]
  --> ⊢ ∑ i ∈ range (curve_degree (jump_density j) + 1), ∑ j_1 ∈ range (curve_degree potential_curve + 1), poissonMass dims * curve_symbol (jump_density j) i * curve_symbol potential_curve j_1 / 2 ^ (dims + i + j_1) * mode dims (i + j_1) (height (2⁻¹ • x)) = …
  simp only [smear_coefficient, sum_mul, sum_comm (s := range n), hemisphere_eq]
  --> ⊢ … = ∑ x_1 ∈ range (curve_degree (jump_density j) + 1), ∑ y ∈ range (curve_degree potential_curve + 1), ∑ x_2 ∈ range n, poissonMass dims * curve_symbol (jump_density j) x_1 * curve_symbol potential_curve y / 2 ^ (dims + x_1 + y) * poisson_coefficient (x_1 + y) x_2 * height (2⁻¹ • x) ^ (dims + 1 + 2 * x_2)
  congr! 2
  --> a✝¹ : x✝¹ ∈ range (curve_degree (jump_density j) + 1)
  --> a✝ : x✝ ∈ range (curve_degree potential_curve + 1)
  --> ⊢ poissonMass dims * curve_symbol (jump_density j) x✝¹ * curve_symbol potential_curve x✝ / 2 ^ (dims + x✝¹ + x✝) * mode dims (x✝¹ + x✝) (height (2⁻¹ • x)) = ∑ x_1 ∈ range n, poissonMass dims * curve_symbol (jump_density j) x✝¹ * curve_symbol potential_curve x✝ / 2 ^ (dims + x✝¹ + x✝) * poisson_coefficient (x✝¹ + x✝) x_1 * height (2⁻¹ • x) ^ (dims + 1 + 2 * x_1)
  simp only [mul_assoc _ (poisson_coefficient ..), ← mul_sum]
  --> ⊢ … = … * ∑ i ∈ range n, poisson_coefficient (x✝¹ + x✝) i * height (2⁻¹ • x) ^ (dims + 1 + 2 * i)
  rw [mode_eq_sum (m := n) (by grind)]

theorem IsTrig.div_pow {low : ℤ} {g : ℝ → ℝ} (h : IsTrig low n g) (m : ℕ) :
    IsTrig (low - m) n fun r => g r / height r ^ m := by
  simpa [div_eq_mul_inv, sub_eq_add_neg] using h.mul (.height_zpow (-m))

/-- The assertions of the part `pair_margins`, and those that they rest on. -/
structure MarginFacts : Prop where
  curves : CurveFacts
  degree : 12 * longest_curve + 2 * dims + 2 ≤ margin_degree
  short : ∀ f < global_curves, curve_degree f < longest_curve
  potential : has_symbol potential_curve = 1
  screen : has_symbol screen_curve = 1 ∧ has_margin 0 screen_curve = 1 ∧
    has_margin 2 screen_curve = 1
  wide : has_symbol wide_curve = 1 ∧ has_margin 0 wide_curve = 1 ∧ 0 < curve_mass wide_curve
  jumps : ∀ j < jump_count, (has_symbol (jump_density j) = 1 ∧ has_margin 1 (jump_density j) = 1) ∧
    (has_symbol (jump_gain j) = 1 ∧ has_margin 1 (jump_gain j) = 1) ∧ has_margin 3 j = 1 ∧
    has_margin 4 j = 1 ∧ curve_mass (jump_density j) ∈ Set.Ioc 0 1 ∧
    (1 - curve_mass (jump_density j)) * chemical_potential < jump_price j
  majorants : ∀ x < diagram_count, diagram_rule x ≠ 6 ∨ diagram_jump x < jump_count ∧
    diagram_order x ∈ Set.Icc 1 wall_order ∧ diagram_curve x < global_curves ∧
    is_bounded (diagram_curve x) = 1 ∧ has_symbol (diagram_majorant x) = 1 ∧
    (∀ σ < dims ^ diagram_order x, digit_ways x σ = 0 ∨ decays_well x σ = 1) ∧ has_margin 5 x = 1

namespace MarginFacts

variable (h : MarginFacts)
include h

/-- A margin that passes its test is nonnegative at all distances. -/
theorem nonneg {kind x : ℕ} (test : has_margin kind x = 1) (g : ℝ → ℝ)
    (trig : IsTrig 0 margin_degree g) (y : Point dims)
    (eq : margin_at kind x = g := by rfl) : 0 ≤ g ‖y‖ := by
  subst eq
  --> trig : IsTrig 0 margin_degree (margin_at kind x)  ⊢ 0 ≤ margin_at kind x ‖y‖
  obtain ⟨hq, degree, test⟩ := of_test test
  --> hq : margin_comb kind < comb_count;  degree : comb_degree (margin_comb kind) = margin_degree
  --> test : ∀ z < comb_zones (margin_comb kind), ∀ j < comb_nodes (margin_comb kind), 0 ≤ ∑ i ∈ range (comb_nodes (margin_comb kind)), comb_weight (margin_comb kind) j i * (fun z i => comb_denominator (margin_comb kind) z i * margin_at kind x (comb_radius (margin_comb kind) z i)) z i
  exact (h.curves.nonneg hq (fun _ => degree ▸ trig) test (norm_nonneg y)).trans_eq
    (h.curves.sum_zoneShare hq ..)

theorem degree_lt (hf : has_symbol f = 1) : curve_degree f < longest_curve :=
  h.short f (has_symbol_iff.1 hf).1

theorem isTrig (hf : has_symbol f = 1) (n : ℕ) :
    IsTrig n (2 * longest_curve + n) (raised_jet f n) := by
  unfold raised_jet
  --> ⊢ IsTrig (↑n) (2 * longest_curve + n) fun r => curve_jet f n 0 r (cosine_at r) / cosine_at r ^ (dims + 1)
  simp only [cosine_at_eq]
  --> ⊢ IsTrig (↑n) (2 * longest_curve + n) fun r => curve_jet f n 0 r (height r) / height r ^ (dims + 1)
  exact ((isTrig_curve_jet ..).div_pow _).mono (by grind [has_symbol_iff, h.degree_lt hf])

/-- The margin of kind 0 makes a symbol nonnegative. -/
theorem isPositiveType (hf : has_symbol f = 1) (test : has_margin 0 f = 1) :
    IsPositiveType ((curve f).obs (E := Point dims)) := by
  refine ⟨_, (hasSymbol_curve hf).eq ▸ hasSpectrum_ofSymbol .., .of_forall fun k =>
    mul_nonneg (damping_pos k).le ?_⟩
  --> k : Point dims  ⊢ 0 ≤ ∑ i ∈ range (curve_degree f + 1), curve_symbol f i * ‖k‖ ^ i
  have := h.nonneg test _ (((IsTrig.height_pow (curve_degree f)).mul
    (.polynomial (curve_degree f) (curve_symbol f) wave_scale)).mono
      (by grind [h.degree, h.degree_lt hf])) (wave_scale⁻¹ • k) (by simp only [← cosine_at_eq]; /-> ⊢ margin_at 0 f = fun r => cosine_at r ^ curve_degree f * ∑ i ∈ range (curve_degree f + 1), curve_symbol f i * (wave_scale * r) ^ i -/ rfl)
  --> this : 0 ≤ height ‖wave_scale⁻¹ • k‖ ^ curve_degree f * ∑ i ∈ range (curve_degree f + 1), curve_symbol f i * (wave_scale * ‖wave_scale⁻¹ • k‖) ^ i
  simpa [norm_smul, abs_of_pos h.curves.scale, h.curves.scale.ne', pow_pos (height_pos _)]
    using this

theorem obs_nonneg (hf : has_symbol f = 1 ∧ has_margin 1 f = 1) (x : Point dims) :
    0 ≤ (curve f).obs x :=
  obs_curve hf.1 x ▸ mul_nonneg (pow_pos (height_pos _) _).le
    (h.nonneg hf.2 _ ((h.isTrig hf.1 0).mono (by grind [h.degree])) x)

/-- **The jumps.** -/
theorem isJump (hj : j < jump_count) : IsJump (d := dims) (curve potential_curve).obs
    (curve (jump_gain j)).obs chemical_potential (jump_price j) := by
  obtain ⟨hp, hχ, first, second, mass, price⟩ := h.jumps j hj
  --> hp : has_symbol (jump_density j) = 1 ∧ has_margin 1 (jump_density j) = 1
  --> hχ : has_symbol (jump_gain j) = 1 ∧ has_margin 1 (jump_gain j) = 1;  first : has_margin 3 j = 1
  --> second : has_margin 4 j = 1;  mass : curve_mass (jump_density j) ∈ Set.Ioc 0 1
  --> price : (1 - curve_mass (jump_density j)) * chemical_potential < jump_price j
  rw [← integral_curve hp.1] at mass price
  --> mass : ∫ (x : Point dims), (curve (jump_density j)).obs x ∈ Set.Ioc 0 1
  --> price : (1 - ∫ (x : Point dims), (curve (jump_density j)).obs x) * chemical_potential < jump_price j
  refine ⟨_, h.obs_nonneg hp, mass, price, fun x => ?_⟩
  --> x : Point dims
  --> ⊢ (curve (jump_gain j)).obs x + ∫ (y : Point dims), (curve (jump_density j)).obs y * (curve potential_curve).obs (x + y) ≤ (curve potential_curve).obs x
  have degree := h.degree
  --> degree : 12 * longest_curve + 2 * dims + 2 ≤ margin_degree
  have rest := (h.isTrig h.potential 0).sub (h.isTrig hχ.1 0)
  --> rest : IsTrig (↑0) (2 * longest_curve + 0) fun r => raised_jet potential_curve 0 r - raised_jet (jump_gain j) 0 r
  have square (a : ℝ) : IsTrig 0 2 (a * cosine_at · ^ 2) := by
    simpa only [cosine_at_eq] using ((IsTrig.height_pow 2).const_mul a).mono
  have below := IsTrig.add (IsTrig.const 1).mono (square 3)
  --> below : IsTrig 0 2 fun r => 1 + 3 * cosine_at r ^ 2
  replace first := h.nonneg first (jump_rest j) rest.mono x
  --> first : 0 ≤ jump_rest j ‖x‖
  replace second := h.nonneg second (jump_margin j) (.sub
    ((below.pow _).mul (((below.pow _).mul rest).pow 2)).mono
    (((IsTrig.sum (low := 0) (n := 4 * longest_curve) fun k hk =>
      ((((square 4).pow k).mul (below.pow _)).const_mul _).mono).pow 2).const_mul _).mono) x
  --> second : 0 ≤ jump_margin j ‖x‖
  rw [integral_curve_mul (n := 2 * longest_curve) hp.1 h.potential
    (by grind [h.degree_lt hp.1, h.degree_lt h.potential]), ← le_sub_iff_add_le', obs_curve hχ.1,
    obs_curve h.potential, ← mul_sub, ← jump_rest]
  --> ⊢ ∑ k ∈ range (2 * longest_curve), smear_coefficient j k * height (2⁻¹ • x) ^ (dims + 1 + 2 * k) ≤ height ‖x‖ ^ (dims + 1) * jump_rest j ‖x‖
  have pos := height_pos ‖x‖
  -- The smeared potential has twice the width. Its height is the root of a rational function of
  -- ours, so the numerics compare squares.
  --> pos : 0 < height ‖x‖
  have half : 4 * height ‖x‖ ^ 2 = height ((2⁻¹ : ℝ) • x) ^ 2 * (1 + 3 * height ‖x‖ ^ 2) := by
    simp (disch := positivity) [height_apply, sq_sqrt, norm_smul]
    --> ⊢ 4 * (1 + ‖x‖ ^ 2)⁻¹ = (1 + (2⁻¹ * ‖x‖) ^ 2)⁻¹ * (1 + 3 * (1 + ‖x‖ ^ 2)⁻¹)
    field
  simp only [jump_margin, cosine_at_eq] at second
  --> second : 0 ≤ (1 + 3 * height ‖x‖ ^ 2) ^ (dims + 1) * ((1 + 3 * height ‖x‖ ^ 2) ^ (2 * longest_curve) * jump_rest j ‖x‖) ^ 2 - 4 ^ (dims + 1) * (∑ x_1 ∈ range (2 * longest_curve), smear_coefficient j x_1 * ((4 * height ‖x‖ ^ 2) ^ x_1 * (1 + 3 * height ‖x‖ ^ 2) ^ (2 * longest_curve - x_1))) ^ 2
  set w := 1 + 3 * height ‖x‖ ^ 2
  generalize height ((2⁻¹ : ℝ) • x) = c, 2 * longest_curve = n at *
  --> c : ℝ;  n : ℕ
  --> rest : IsTrig (↑0) (n + 0) fun r => raised_jet potential_curve 0 r - raised_jet (jump_gain j) 0 r
  --> half : 4 * height ‖x‖ ^ 2 = c ^ 2 * w
  --> second : 0 ≤ w ^ (dims + 1) * (w ^ n * jump_rest j ‖x‖) ^ 2 - 4 ^ (dims + 1) * (∑ x_1 ∈ range n, smear_coefficient j x_1 * ((4 * height ‖x‖ ^ 2) ^ x_1 * w ^ (n - x_1))) ^ 2
  --> ⊢ ∑ k ∈ range n, smear_coefficient j k * c ^ (dims + 1 + 2 * k) ≤ height ‖x‖ ^ (dims + 1) * jump_rest j ‖x‖
  rw [sum_congr rfl fun k hk => by
    --> k : ℕ;  hk : k ∈ range n
    --> ⊢ smear_coefficient j k * ((4 * height ‖x‖ ^ 2) ^ k * w ^ (n - k)) = ?m.502 k
    rw [half, mul_pow, mul_assoc, pow_mul_pow_sub _ (mem_range_le hk), ← mul_assoc],
    ← sum_mul] at second
  --> second : 0 ≤ … - 4 ^ (dims + 1) * ((∑ i ∈ range n, smear_coefficient j i * (c ^ 2) ^ i) * w ^ n) ^ 2
  simp only [pow_add _ (dims + 1), pow_mul, mul_left_comm (smear_coefficient ..), ← mul_sum]
  --> ⊢ c ^ (dims + 1) * ∑ i ∈ range n, smear_coefficient j i * (c ^ 2) ^ i ≤ …
  generalize ∑ k ∈ range n, smear_coefficient j k * (c ^ 2) ^ k = s at *
  --> s : ℝ;  second : 0 ≤ w ^ (dims + 1) * (w ^ n * jump_rest j ‖x‖) ^ 2 - 4 ^ (dims + 1) * (s * w ^ n) ^ 2
  --> ⊢ c ^ (dims + 1) * s ≤ height ‖x‖ ^ (dims + 1) * jump_rest j ‖x‖
  refine le_of_sq_le_sq (le_of_mul_le_mul_left (a := w ^ (dims + 1 + 2 * n)) ?_ (by positivity))
    (by positivity)
  --> ⊢ w ^ (dims + 1 + 2 * n) * (c ^ (dims + 1) * s) ^ 2 ≤ w ^ (dims + 1 + 2 * n) * (height ‖x‖ ^ (dims + 1) * jump_rest j ‖x‖) ^ 2
  clear_value w
  linear_combination (height ‖x‖ ^ 2) ^ (dims + 1) * second -
    (s * w ^ n) ^ 2 * congr($half ^ (dims + 1))

/-- **The majorants.** -/
theorem isMajorant {V : Obs (Point dims) ℝ} {S : Fluid V} {x : ℕ} (hx : x < diagram_count)
    (rule : diagram_rule x = 6) (flat : S.IsFlat wall_order wall_slope)
    (crowd : ∀ j < jump_count, S.Crowding (curve (jump_gain j)).obs (jump_price j)) :
    IsMajorant S x := by
  obtain ⟨hj, order, global, bounded, symbol, decays, test⟩ :=
    (h.majorants x hx).neg_resolve_left rule
  --> hj : diagram_jump x < jump_count;  order : diagram_order x ∈ Set.Icc 1 wall_order
  --> global : diagram_curve x < global_curves;  bounded : is_bounded (diagram_curve x) = 1
  --> symbol : has_symbol (diagram_majorant x) = 1
  --> decays : ∀ σ < dims ^ diagram_order x, digit_ways x σ = 0 ∨ decays_well x σ = 1
  --> test : has_margin 5 x = 1
  have hχ := (h.jumps _ hj).2.1
  --> hχ : has_symbol (jump_gain (diagram_jump x)) = 1 ∧ has_margin 1 (jump_gain (diagram_jump x)) = 1
  refine ⟨crowd _ hj, h.obs_nonneg hχ, flat, mem_Icc.2 order, (hasSymbol_curve symbol).bounded,
    fun y => ?_⟩
  --> y : Point dims
  --> ⊢ ∑ σ ∈ range (dims ^ diagram_order x), ((Slope.of (curve (diagram_curve x)).obs).jet (Multiset.map unit (Fluid.digits dims (diagram_order x) σ))) y ^ 2 ≤ (curve (diagram_majorant x)).obs y ^ 2 * (curve (jump_gain (diagram_jump x))).obs y
  replace test := h.nonneg test (schwarz_margin x) (.sub ((((h.isTrig symbol 0).pow 2).mul
    (h.isTrig hχ.1 0)).mono (by grind [h.degree])) (.sum fun σ hσ => ?_)) y
  swap
  --> σ : ℕ;  hσ : σ ∈ range (dims ^ diagram_order x)
  --> ⊢ IsTrig 0 margin_degree fun r => if digit_ways x σ = 0 then 0 else (↑(digit_ways x σ) * curve_jet (diagram_curve x) (digits_along x σ) (digits_across x σ) r (cosine_at r)) ^ 2 / cosine_at r ^ (3 * (dims + 1))
  · by_cases none : digit_ways x σ = 0 <;> simp only [none, ite_true, ite_false, cosine_at_eq]
    --> none : digit_ways x σ = 0  ⊢ IsTrig 0 margin_degree fun r => 0
    · exact (IsTrig.const 0).mono
    --> none : ¬digit_ways x σ = 0
    --> ⊢ IsTrig 0 margin_degree fun r => (↑(digit_ways x σ) * curve_jet (diagram_curve x) (digits_along x σ) (digits_across x σ) r (height r)) ^ 2 / height r ^ (3 * (dims + 1))
    have := of_test ((decays σ (mem_range.1 hσ)).resolve_left none)
    --> this : 3 * (dims + 1) ≤ 2 * (curve_low (diagram_curve x) + 2 * digits_across x σ + digits_along x σ - 1) ∧ 2 * (curve_low (diagram_curve x) + 2 * digits_across x σ + digits_along x σ - 1 + 2 * curve_degree (diagram_curve x) + digits_along x σ) ≤ margin_degree
    exact ((((isTrig_curve_jet ..).const_mul _).pow 2).div_pow _).mono (by omega)
  --> test : 0 ≤ schwarz_margin x ‖y‖
  have count (n σ) (a : Fin dims) : (Fluid.digits dims n σ).count a = digit_count n σ a := by
    induction n generalizing σ <;> rw [digit_count] <;>
      simp [Fluid.digits, Multiset.count_cons, Fin.ext_iff, *]
  have same (σ) : letI M := Fluid.digits dims (diagram_order x) σ
      ways M = digit_ways x σ ∧ M.count 0 = digits_along x σ ∧ across M = digits_across x σ := by
    simp [ways, across, digit_ways, digits_along, digits_across, count, sum_range, prod_range,
      pairing_count_eq]
  rw [← (isBounded_of bounded).slope_eq, Fluid.sum_jet_sq, obs_curve symbol, obs_curve hχ.1]
  --> ⊢ ∑ σ ∈ range (dims ^ diagram_order x), (↑(ways …) * (curve (diagram_curve x)).profile (Multiset.count 0 (Fluid.digits dims (diagram_order x) σ)) (across (Fluid.digits dims (diagram_order x) σ)) ‖y‖) ^ 2 ≤ (height ‖y‖ ^ (dims + 1) * raised_jet (diagram_majorant x) 0 ‖y‖) ^ 2 * (height ‖y‖ ^ (dims + 1) * raised_jet (jump_gain (diagram_jump x)) 0 ‖y‖)
  simp only [schwarz_margin, cosine_at_eq, curve_jet_eq global, same] at test ⊢
  --> test : 0 ≤ raised_jet (diagram_majorant x) 0 ‖y‖ ^ 2 * raised_jet (jump_gain (diagram_jump x)) 0 ‖y‖ - ∑ x_1 ∈ range (dims ^ diagram_order x), if digit_ways x x_1 = 0 then 0 else (↑(digit_ways x x_1) * (curve (diagram_curve x)).profile (digits_along x x_1) (digits_across x x_1) ‖y‖) ^ 2 / height ‖y‖ ^ (3 * (dims + 1))
  --> ⊢ ∑ x_1 ∈ range (dims ^ diagram_order x), (↑(digit_ways x x_1) * (curve (diagram_curve x)).profile (digits_along x x_1) (digits_across x x_1) ‖y‖) ^ 2 ≤ …
  rw [sum_congr rfl fun σ _ => ite_eq_right_iff.2 (by simp +contextual), ← sum_div, sub_nonneg,
    div_le_iff₀ (pow_pos (height_pos _) _)] at test
  --> test : ∑ i ∈ range (dims ^ diagram_order x), (↑(digit_ways x i) * (curve (diagram_curve x)).profile (digits_along x i) (digits_across x i) ‖y‖) ^ 2 ≤ … * height ‖y‖ ^ (3 * (dims + 1))
  linear_combination test

end MarginFacts

end Jellium.Pairs

end Pairs.MarginFacts

section Pairs.Bound

/-! # The lower bound from its certificate

The certificate's terms have a nonnegative sum, since they make up squares. By the rules, that sum
is at most a multiple of `E - μ N`, plus a multiple of the volume. This is what `Pairs.Box` asks
for, and it remains to add up the cost of the screening. -/

open Filter Finset MeasureTheory Numerics Real Topology

namespace Jellium.Pairs

open Ground

theorem wallis_eq (n : ℕ) : wallis n = ∫ θ in 0..π / 2, cos θ ^ n := by
  induction n using Nat.twoStepInduction <;> rw [wallis] <;> simp [integral_cos_pow, *]

/-- The certificate's screen lies above its potential, in the sense of `IsScreen`. -/
theorem MarginFacts.isScreen (h : MarginFacts) (pos : 0 < length_unit) :
    IsScreen (d := dims) (curve screen_curve).obs (curve potential_curve).obs length_unit := by
  obtain ⟨symbol, positive, soft⟩ := h.screen
  --> symbol : has_symbol screen_curve = 1;  positive : has_margin 0 screen_curve = 1
  --> soft : has_margin 2 screen_curve = 1
  have power (j) : dims + 1 + 2 * j = dims - 1 + 2 * j + 2 := by grind [dims]
  refine ⟨h.isPositiveType symbol positive, (hasSymbol_curve symbol).eq ▸ integrable_ofSymbol ..,
    pos, fun x hx => ?_, fun x => ?_, fun x hx => ?_⟩
  --> x : Point dims;  hx : x ≠ 0  ⊢ band (⇑(curve screen_curve).obs) (Set.Ioi 0) x = length_unit / ‖x‖
  · simp only [band, Radial.obs_apply, curve_value symbol, power]
    --> ⊢ ∫ (u : ℝ) in Set.Ioi 0, ∑ x_1 ∈ range (curve_degree screen_curve + 1), curve_coefficient screen_curve x_1 * height (u • x) ^ (dims - 1 + 2 * x_1 + 2) = length_unit / ‖x‖
    rw [integral_finsetSum _ fun j _ => (band_height_pow hx _).1.const_mul _]
    --> ⊢ ∑ i ∈ …, ∫ (a : ℝ) in Set.Ioi 0, curve_coefficient screen_curve i * height (a • x) ^ (dims - 1 + 2 * i + 2) = length_unit / ‖x‖
    simp only [integral_const_mul, band_height_pow hx, length_unit, wallis_eq, sum_div, mul_div]
  --> x : Point dims
  --> ⊢ 0 ≤ (curve potential_curve).obs x + (∂[x] (curve potential_curve).obs) x + (curve screen_curve).obs x
  · have degree := h.degree
    --> degree : 12 * longest_curve + 2 * dims + 2 ≤ margin_degree
    have le := h.nonneg soft _ (.add (.add (h.isTrig h.potential 0).mono
      (IsTrig.id.mul (h.isTrig h.potential 1)).mono) (h.isTrig symbol 0).mono) x
    --> le : 0 ≤ raised_jet potential_curve 0 ‖x‖ + ‖x‖ * raised_jet potential_curve 1 ‖x‖ + raised_jet screen_curve 0 ‖x‖
    have slope : ∂[x] (curve potential_curve).obs x =
        ‖x‖ * (curve potential_curve).profile 1 0 ‖x‖ := by
      simp [(hasSymbol_curve h.potential).bounded.deriv_obs, Radial.axial, height_norm, sq,
        mul_assoc]
    rw [slope, profile_curve h.potential, obs_curve h.potential, obs_curve symbol]
    --> ⊢ 0 ≤ height ‖x‖ ^ (dims + 1) * raised_jet potential_curve 0 ‖x‖ + ‖x‖ * (height ‖x‖ ^ (dims + 1) * raised_jet potential_curve 1 ‖x‖) + height ‖x‖ ^ (dims + 1) * raised_jet screen_curve 0 ‖x‖
    linear_combination mul_nonneg (pow_pos (height_pos ‖x‖) (dims + 1)).le le
  --> x : Point dims;  hx : x ≠ 0  ⊢ Tendsto (fun u => u * (curve potential_curve).obs (u • x)) atTop (𝓝 0)
  · simp only [Radial.obs_apply, curve_value h.potential, power, mul_sum,
      mul_left_comm _ (curve_coefficient ..)]
    --> ⊢ Tendsto (fun u => ∑ x_1 ∈ range (curve_degree potential_curve + 1), curve_coefficient potential_curve x_1 * (u * height (u • x) ^ (dims - 1 + 2 * x_1 + 2))) atTop (𝓝 0)
    exact (tendsto_finsetSum _ fun j _ => (tendsto_mul_height_pow hx _).const_mul _).trans_eq
      (by simp)

/-- The assertions of the part `pair_gas`, and those that they rest on. -/
structure GasFacts : Prop where
  margins : MarginFacts
  squares : SquareFacts
  schwarz : ∀ law < law_count, ∀ k < law_uses law,
    diagram_rule (law_rule law k) ≠ 6 ∨ 0 ≤ use_weight law k
  zero : zero_curve < global_curves ∧ curve_degree zero_curve = 0 ∧ curve_symbol zero_curve 0 = 0
  signs : 0 < energy_multiple ∧ 0 ≤ pressure_multiple ∧ 0 < length_unit ∧ 0 < wide_spare ∧
    0 < wall_slope

namespace GasFacts

variable (h : GasFacts) {b : ℝ}
include h

/-- **The bound for the screened fluid.** -/
theorem fluidAtLeast {v : ℝ} (hb : b < fluid_bound v) :
    FluidAtLeast (d := dims) (curve potential_curve).obs v b := by
  obtain ⟨symbol, positive, mass⟩ := h.margins.wide
  --> symbol : has_symbol wide_curve = 1;  positive : has_margin 0 wide_curve = 1
  --> mass : 0 < curve_mass wide_curve
  obtain ⟨energy, pressure, -, spare, slope⟩ := h.signs
  --> energy : 0 < energy_multiple;  pressure : 0 ≤ pressure_multiple;  spare : 0 < wide_spare
  --> slope : 0 < wall_slope
  rw [fluid_bound] at hb
  --> hb : b < chemical_potential - pressure_multiple * wide_mean ^ 2 / (2 * energy_multiple) * v / curve_mass wide_curve
  rw [← integral_curve symbol] at mass hb
  --> hb : b < chemical_potential - … / ∫ (x : Point dims), (curve wide_curve).obs x
  --> mass : 0 < ∫ (x : Point dims), (curve wide_curve).obs x
  refine fluidAtLeast_of_rules (k := wall_order) (Radial.obs_neg _) (fun _ => h.margins.isJump)
    (h.margins.isPositiveType symbol positive) mass spare slope (by positivity)
    (fun S Ω crowd flat pressed => ?_) hb
  --> S : Fluid (curve potential_curve).obs;  Ω : ℝ
  --> crowd : ∀ j < jump_count, S.Crowding (curve (jump_gain j)).obs (jump_price j)
  --> flat : S.IsFlat wall_order wall_slope;  pressed : S.IsPressed (curve wide_curve).obs wide_spare Ω
  --> ⊢ chemical_potential * ↑S.N - pressure_multiple * wide_mean ^ 2 / (2 * energy_multiple) * Ω ≤ S.internal
  have zero : (curve zero_curve).obs = (0 : Obs (Point dims) ℝ) := by
    ext; /-> x✝ : Point dims  ⊢ (curve zero_curve).obs x✝ = 0 x✝ -/ simp [curve, h.zero, Radial.ofPowers, curve_coefficient]
  have forms (family) (mem : family ∈ Ico 5 (6 + jump_count)) :
      IsPositiveForm (formOf S Ω family) := by
    unfold formOf
    --> ⊢ IsPositiveForm (if family = 5 then S.pressForm (curve wide_curve).obs wide_spare wide_mean Ω else S.roomForm (curve (jump_gain (family - 6))).obs (jump_price (family - 6)))
    split
    --> h✝ : family = 5  ⊢ IsPositiveForm (S.pressForm (curve wide_curve).obs wide_spare wide_mean Ω)
    exacts [pressed.isPositiveForm (Radial.obs_neg _) _, (crowd _ (by grind)).isPositiveForm]
  have total := (h.squares.sum_ruleSum_nonneg S forms).trans <|
    sum_le_sum fun law hl => sum_le_sum fun k hk =>
      have ⟨hr, applies, _⟩ := h.squares.uses law (mem_range.1 hl) k (mem_range.1 hk)
      mul_ruleSum_le S Ω (c := use_weight law k) applies rfl zero fun rule =>
        ⟨(h.schwarz law (mem_range.1 hl) k (mem_range.1 hk)).neg_resolve_left rule,
          h.margins.isMajorant hr rule flat crowd⟩
  --> total : 0 ≤ ∑ i ∈ range law_count, ∑ i_1 ∈ range (law_uses i), ((if diagram_rule (law_rule i i_1) = 7 then use_weight i i_1 else 0) * (2 * (S.internal - chemical_potential * ↑S.N)) + (if diagram_rule (law_rule i i_1) = 5 then use_weight i i_1 * ↑dims ^ diagram_edges (law_rule i i_1) * 0 ^ diagram_size (law_rule i i_1) else 0) * (wide_mean ^ 2 * Ω))
  simp only [sum_add_distrib, ← sum_mul] at total
  --> total : 0 ≤ (∑ i ∈ range law_count, ∑ i_1 ∈ range (law_uses i), if diagram_rule (law_rule i i_1) = 7 then use_weight i i_1 else 0) * … + (∑ i ∈ range law_count, ∑ i_1 ∈ range (law_uses i), if diagram_rule (law_rule i i_1) = 5 then … else 0) * (wide_mean ^ 2 * Ω)
  change 0 ≤ energy_multiple * _ + pressure_multiple * _ at total
  --> total : 0 ≤ energy_multiple * (2 * (S.internal - chemical_potential * ↑S.N)) + pressure_multiple * (wide_mean ^ 2 * Ω)
  field_simp
  --> ⊢ chemical_potential * ↑S.N * 2 * energy_multiple - pressure_multiple * wide_mean ^ 2 * Ω ≤ 2 * energy_multiple * S.internal
  linarith

variable {d : ℕ} (hd : dims = d) {e : Fin d → Point d} (he : 0 < cellVolume e)
include hd he

/-- **The lower bound**, for any cell, and for wave functions of any symmetry. -/
theorem le_meanEnergy (hb : b < pairs_bound (cellVolume e)) :
    ∀ᶠ n : ℕ in atTop, ∀ ψ : Config d (n ^ d) → ℝ, ContDiff ℝ (⊤ : ℕ∞) ψ → HasCompactSupport ψ →
      ∫ x, ψ x ^ 2 = 1 → n ^ d * b ≤ meanEnergy (coulombEnergy e n) ψ := by
  subst hd
  --> e : Fin dims → Point dims
  --> ⊢ ∀ᶠ (n : ℕ) in atTop, ∀ (ψ : Config dims (n ^ dims) → ℝ), ContDiff ℝ (↑⊤) ψ → HasCompactSupport ψ → ∫ (x : Config dims (n ^ dims)), ψ x ^ 2 = 1 → ↑n ^ dims * b ≤ meanEnergy (coulombEnergy e n) ψ
  have symbol := h.margins.screen.1
  --> symbol : has_symbol screen_curve = 1
  have centre : curve_jet screen_curve 0 0 0 1 = (curve screen_curve).obs (0 : Point dims) := by
    rw [obs_curve symbol]
    --> ⊢ curve_jet screen_curve 0 0 0 1 = height ‖0‖ ^ (dims + 1) * raised_jet screen_curve 0 ‖0‖
    simp [raised_jet, cosine_at, height_apply]
  have unit := h.signs.2.2.1
  --> unit : 0 < length_unit
  simp only [pairs_bound, centre, ← integral_curve symbol] at hb
  --> hb : b < (fluid_bound (cellVolume e / length_unit ^ dims) - ((curve screen_curve).obs 0 + (length_unit ^ dims / cellVolume e * ∫ (x : Point dims), (curve screen_curve).obs x) / (↑dims - 1)) / 2) / length_unit ^ 2
  rw [lt_div_iff₀ (by positivity), lt_sub_iff_add_lt] at hb
  --> hb : b * length_unit ^ 2 + … < fluid_bound (cellVolume e / length_unit ^ dims)
  obtain ⟨E, hb, hE⟩ := exists_between hb
  --> E : ℝ
  --> hb : b * length_unit ^ 2 + ((curve screen_curve).obs 0 + (length_unit ^ dims / cellVolume e * ∫ (x : Point dims), (curve screen_curve).obs x) / (↑dims - 1)) / 2 < E
  --> hE : E < fluid_bound (cellVolume e / length_unit ^ dims)
  obtain ⟨v, hv, hE⟩ :=
    (continuousAt_const.eventually_lt (by unfold fluid_bound; fun_prop) hE).exists_gt
  --> v : ℝ;  hv : cellVolume e / length_unit ^ dims < v;  hE : E < fluid_bound v
  rw [← lt_sub_iff_add_lt, ← lt_div_iff₀ (by positivity)] at hb
  --> hb : b < (E - …) / length_unit ^ 2
  exact (h.fluidAtLeast hE).le_meanEnergy (le_max_left ..) (Radial.obs_neg _)
    (h.margins.isScreen unit) he hv hb

/-- So it holds for electrons, whatever their spins. -/
theorem energyAtLeast (up : ℕ → ℕ) (hb : b < pairs_bound (cellVolume e)) : EnergyAtLeast e up b :=
  (h.le_meanEnergy hd he hb).mono fun _ le ψ ⟨smooth, compact, _, one⟩ => le ψ smooth compact one

end GasFacts

end Jellium.Pairs

end Pairs.Bound

/-! # The bounds for our system -/

open Jellium Numerics

theorem cell_volume_eq : cell_volume = cellVolume edge := by
  rw [cellVolume, Matrix.det_fin_two]
  rfl

theorem main : Facts → Claim (-0.02475121) := by
  rintro ⟨pair_curves1, pair_curves2, pair_curves3, pair_curves4, pair_margins1, pair_margins2,
    pair_margins3, pair_margins4, pair_margins5, pair_margins6, pair_margins7, pair_codes1,
    pair_codes2, pair_blocks1, pair_blocks2, pair_blocks3, pair_blocks4, pair_blocks5, pair_blocks6,
    pair_blocks7, pair_gas1, pair_gas2, pair_gas3, pair_gas4, positive, dimension, lower, -⟩
  --> pair_curves1 : 0 < wave_scale;  pair_curves2 : 0 < zone_overlap
  --> pair_curves3 : ∀ q < comb_count, zone_knot q 0 = 0 ∧ zone_knot q (comb_zones q) = 1 ∧ 2 * comb_degree q < comb_nodes q
  --> pair_curves4 : ∀ q < comb_count, ∀ z < comb_zones q, 0 ≤ zone_knot q z ∧ zone_knot q z ≤ zone_knot q (z + 1) ∧ 0 < zone_tilt q z ∧ ∀ i < comb_nodes q, 0 < 1 - comb_node q z i ^ 2
  --> pair_margins1 : 12 * longest_curve + 2 * dims + 2 ≤ margin_degree
  --> pair_margins2 : ∀ f < global_curves, curve_degree f < longest_curve
  --> pair_margins3 : has_symbol potential_curve = 1
  --> pair_margins4 : has_symbol screen_curve = 1 ∧ has_margin 0 screen_curve = 1 ∧ has_margin 2 screen_curve = 1
  --> pair_margins5 : has_symbol wide_curve = 1 ∧ has_margin 0 wide_curve = 1 ∧ 0 < curve_mass wide_curve
  --> pair_margins6 : ∀ j < jump_count, (has_symbol (jump_density j) = 1 ∧ has_margin 1 (jump_density j) = 1) ∧ (has_symbol (jump_gain j) = 1 ∧ has_margin 1 (jump_gain j) = 1) ∧ has_margin 3 j = 1 ∧ has_margin 4 j = 1 ∧ (0 < curve_mass (jump_density j) ∧ curve_mass (jump_density j) ≤ 1) ∧ (1 - curve_mass (jump_density j)) * chemical_potential < jump_price j
  --> pair_margins7 : ∀ x < diagram_count, diagram_rule x ≠ 6 ∨ diagram_jump x < jump_count ∧ (1 ≤ diagram_order x ∧ diagram_order x ≤ wall_order) ∧ diagram_curve x < global_curves ∧ is_bounded (diagram_curve x) = 1 ∧ has_symbol (diagram_majorant x) = 1 ∧ (∀ s < dims ^ diagram_order x, digit_ways x s = 0 ∨ decays_well x s = 1) ∧ has_margin 5 x = 1
  --> pair_codes1 : ∀ r < diagram_count, ∀ t < term_lines r, ∀ u < term_line r t 1, (∀ i < term_edges r t, ∀ e < 2, end_factor r t u i e < term_size r t) ∧ (∀ f < term_size r t, factor_role r t u f = 0 ∨ term_kind r t f % 2 = 0) ∧ (term_line r t 0 ≠ 4 ∨ term_line r t 2 = 1 ∧ term_line r t 3 = 1) ∧ (term_line r t 0 ≤ 4 ∨ term_line r t 2 = 0 ∧ term_line r t 0 < 6 + jump_count)
  --> pair_codes2 : ∀ r < diagram_count, is_listed r = 1
  --> pair_blocks1 : ∀ i < item_count, comb_raise (item_comb i) + ∑ j ∈ Finset.range (item_size i), jet_span i j ≤ item_top i ∧ item_top i ≤ comb_raise (item_comb i) + comb_degree (item_comb i)
  --> pair_blocks2 : ∀ i < item_count, ∀ j < item_size i, item_curve i j < global_curves ∨ j = 0 ∧ item_jet i j 1 = 0 ∧ item_jet i j 2 = 0 ∧ item_family i / 2 = 1 ∧ item_comb i = 0
  --> pair_blocks3 : ∀ law < law_count, (∀ k < law_uses law, ∀ j < listed_count (law_rule law k), law_excess law (listed_key (listed_start (law_rule law k) + j)) = 0) ∧ ∀ j < law_deposits law, law_excess law (deposit_key (deposit_start law + j)) = 0
  --> pair_blocks4 : ∀ b < block_total, ∀ x < block_rows b, ∀ y < block_rows b, ∀ k < receipt_count b x y, is_receipt b x y k = 1
  --> pair_blocks5 : ∑ law ∈ Finset.range law_count, law_deposits law = ∑ b ∈ Finset.range block_total, ∑ x ∈ Finset.range (block_rows b), ∑ y ∈ Finset.range (block_rows b), receipt_count b x y
  --> pair_blocks6 : ∀ b < block_total, block_comb b < comb_count ∧ comb_nodes (block_comb b) ≤ item_nodes
  --> pair_blocks7 : ∀ j < item_nodes, ∀ b < block_total, ∀ z < comb_zones (block_comb b), comb_nodes (block_comb b) ≤ j ∨ psd (block_rows b) fun x y => block_control b z j x y
  --> pair_gas1 : ∀ law < law_count, ∀ k < law_uses law, law_rule law k < diagram_count ∧ rule_applies (law_kernel law) (law_rule law k) = 1 ∧ ∀ t < term_lines (law_rule law k), term_line (law_rule law k) t 0 ≠ 4 ∨ has_symbol (law_kernel law) = 1
  --> pair_gas2 : ∀ law < law_count, ∀ k < law_uses law, diagram_rule (law_rule law k) ≠ 6 ∨ 0 ≤ use_weight law k
  --> pair_gas3 : zero_curve < global_curves ∧ curve_degree zero_curve = 0 ∧ curve_symbol zero_curve 0 = 0
  --> pair_gas4 : 0 < energy_multiple ∧ 0 ≤ pressure_multiple ∧ 0 < length_unit ∧ 0 < wide_spare ∧ 0 < wall_slope
  --> positive : 0 < cell_volume;  dimension : dims = 2;  lower : -2475121e-8 < pairs_bound cell_volume
  rw [cell_volume_eq] at positive lower
  --> positive : 0 < cellVolume edge;  lower : -2475121e-8 < pairs_bound (cellVolume edge)
  · have curves : Pairs.CurveFacts := ⟨pair_curves1, pair_curves2, pair_curves3, pair_curves4⟩
    have margins : Pairs.MarginFacts := ⟨curves, pair_margins1, pair_margins2, pair_margins3,
      pair_margins4, pair_margins5, pair_margins6, pair_margins7⟩
    have blocks : Pairs.BlockFacts := ⟨pair_blocks1, pair_blocks2, pair_blocks3, pair_blocks4,
      pair_blocks5, pair_blocks6, pair_blocks7⟩
    have squares : Pairs.SquareFacts := ⟨curves, ⟨pair_codes1, pair_codes2⟩, blocks, pair_gas1⟩
    have gas : Pairs.GasFacts := ⟨margins, squares, pair_gas2, pair_gas3, pair_gas4⟩
    exact gas.energyAtLeast dimension positive (· / 2) lower
```
